# Energy of the radical CH₄BBe (SMILES [BeH][B]C): bounds proved in Lean

## Problem

I want rigorous lower and upper bounds on the ground-state energy of the radical CH₄BBe (SMILES [BeH][B]C), in hartree. It has 19 electrons, whose total spin is free. The Hamiltonian is the nonrelativistic Coulomb one, with fixed point nuclei, and the energy includes their repulsion. The Lean file below gives their positions in bohr.

## Result

The exact value is between -81.90291 and -79.448603. The bounds differ by 3% of the size of the lower one.

## The claim in Lean 4

```lean
import Mathlib

open MeasureTheory

abbrev Space := EuclideanSpace ℝ (Fin 3)

/-- `N` quantum particles: their masses, their potential energy, and a condition on their wave function. -/
structure Particles (N : ℕ) where
  mass : Fin N → ℝ
  potential : (Fin N → Space) → ℝ
  Allowed : ((Fin N → Space) → ℝ) → Prop

def Particles.IsState {N : ℕ} (S : Particles N) (ψ : (Fin N → Space) → ℝ) : Prop :=
  ContDiff ℝ (⊤ : ℕ∞) ψ ∧ HasCompactSupport ψ ∧ S.Allowed ψ ∧ ∫ x, ψ x ^ 2 = 1

noncomputable def kinetic {N : ℕ} (mass : Fin N → ℝ) (ψ : (Fin N → Space) → ℝ)
    (x : Fin N → Space) : ℝ :=
  ∑ i, ∑ k, fderiv ℝ ψ x (Pi.single i (EuclideanSpace.single k 1)) ^ 2 / (2 * mass i)

noncomputable def Particles.energy {N : ℕ} (S : Particles N) (ψ : (Fin N → Space) → ℝ) : ℝ :=
  ∫ x, (kinetic S.mass ψ x + S.potential x * ψ x ^ 2)

noncomputable def Particles.groundEnergy {N : ℕ} (S : Particles N) : ℝ :=
  sInf (S.energy '' {ψ | S.IsState ψ})

/-- The Pauli principle for electrons, of which the first `up` have spin up and the rest spin down. -/
def Pauli {N : ℕ} (up : ℕ) (ψ : (Fin N → Space) → ℝ) : Prop :=
  ∀ i j : Fin N, i ≠ j → (i.val < up ↔ j.val < up) → ∀ x, ψ (x ∘ Equiv.swap i j) = -ψ x

/-- The Coulomb energy of electrons at `x`, among nuclei given as (charge, position). -/
noncomputable def coulomb {N : ℕ} (nuclei : List (ℝ × Space)) (x : Fin N → Space) : ℝ :=
  ∑ i, ((∑ j ∈ Finset.Iio i, 1 / ‖x i - x j‖) - (nuclei.map fun n => n.1 / ‖x i - n.2‖).sum)

/-- The Coulomb repulsion of the nuclei, with each pair counted once. -/
noncomputable def nuclearRepulsion : List (ℝ × Space) → ℝ
  | [] => 0
  | n :: rest => (rest.map fun m => n.1 * m.1 / ‖n.2 - m.2‖).sum + nuclearRepulsion rest

/-- `N` electrons, `up` of them with spin up, among fixed nuclei. -/
noncomputable def molecule (N up : ℕ) (nuclei : List (ℝ × Space)) : Particles N where
  mass _ := 1
  potential x := coulomb nuclei x + nuclearRepulsion nuclei
  Allowed := Pauli up

/-- The same particles, with a further condition on their wave function. -/
def Particles.restrict {N : ℕ} (S : Particles N) (P : ((Fin N → Space) → ℝ) → Prop) : Particles N :=
  { S with Allowed := fun ψ => S.Allowed ψ ∧ P ψ }

/-- The same particles, with `V` added to their potential energy. -/
def Particles.perturb {N : ℕ} (S : Particles N) (V : (Fin N → Space) → ℝ) : Particles N :=
  { S with potential := fun x => S.potential x + V x }

/-- The energy levels, by the min-max principle. They are counted from 0, with multiplicity. -/
noncomputable def Particles.level {N : ℕ} (S : Particles N) (k : ℕ) : ℝ :=
  sInf {E | ∃ ψ : Fin (k + 1) → (Fin N → Space) → ℝ, ∀ c : Fin (k + 1) → ℝ, ∑ a, c a ^ 2 = 1 →
    S.IsState (∑ a, c a • ψ a) ∧ S.energy (∑ a, c a • ψ a) ≤ E}

noncomputable def mean {N : ℕ} (f ψ : (Fin N → Space) → ℝ) : ℝ :=
  ∫ x, f x * ψ x ^ 2

/-- The value of `A` in the ground state, or its least value if there are several: the lower limit of
`A ψ` as the energy of `ψ` tends to the lowest. -/
noncomputable def Particles.groundValue {N : ℕ} (S : Particles N) (A : ((Fin N → Space) → ℝ) → ℝ) : ℝ :=
  sSup {a | ∃ ε > 0, ∀ ψ, S.IsState ψ → S.energy ψ ≤ S.groundEnergy + ε → a ≤ A ψ}

noncomputable def nuclei : List (ℝ × Space) :=
  [(4, !₂[-3.849, 0.006, 0]), (5, !₂[-0.466, -0.051, 0]), (6, !₂[2.423, -0.019, 0]),
   (1, !₂[-6.365, 0.016, 0]), (1, !₂[3.308, -0.84, 1.696]), (1, !₂[2.938, 2.01, 0]),
   (1, !₂[3.308, -0.84, -1.696])]

noncomputable def quantity : ℝ :=
  (molecule 19 10 nuclei).groundEnergy

def Claim (bound : ℝ) : Prop :=
  bound ≤ quantity
```

## Numerical facts

These assertions were checked in ball arithmetic. The proof assumes them, as the proposition `Facts` about exact real numbers, with their definitions in the namespace `Numerics`. A body of `...` stands for an array in the certificate.

```python
bits = 128
# sizes
def sz(i: Nat) -> Nat: ...
M = sz(0)      # active orbitals
nq = sz(1)     # their primitives
nl = sz(2)     # functions with an L2 (rather than H1) projection
na = sz(3)     # one-body basis functions
ns = sz(4)     # their primitives
nZ = sz(5)     # geminal primitives
nP = sz(6)     # Poincare primitives
n1 = sz(7)     # crude nuclear potential
nj = sz(8)     # long-range sites
n0 = sz(9)     # fine nuclear potential
nb = sz(10)    # fitting basis
oB = sz(11)
nB = sz(12)
op = sz(13)
mp = sz(14)
ow = sz(15)
mw = sz(16)
oH = sz(17)
nH = sz(18)
oP = ns + nZ
o1 = oP + nP
oJ = o1 + n1
o0 = oJ + nj
nt = nZ + nP
nv = nj + n0
nall = oH + nH
NN = M * M
def cst(i: Nat) -> Real: ...
eta = cst(0)
theta = cst(1)
k2 = cst(2)
k4 = cst(3)
k5 = cst(4)
kap = cst(5)
p0 = cst(6)
shift = cst(7)
def eps(A: Nat) -> Real: ...
def k3(A: Nat) -> Real: ...
def B0(A: Nat) -> Real: ...
assert M <= nl and nl <= na and nq <= ns and ns <= nb and ns + nt <= nb
assert 0 < eta and 0 < k2 and 0 < k5 and all(0 < eps(A) for A in range(7))
assert eta + theta + 4 * sum(eps(A) for A in range(7)) <= 1 / 2
assert k2 + k4 + k5 + sum(k3(A) for A in range(7)) <= kap

# Gaussians of unit integral
def Zn(A: Nat) -> Real:
    return 4 if A == 0 else 5 if A == 1 else 6 if A == 2 else 1
def pick(k: Nat, x: Real, y: Real, z: Real) -> Real:
    return x if k == 0 else y if k == 1 else z
@table(7, 3)
def Rn(A: Nat, k: Nat) -> Real:
    return (pick(k, -3.849, 0.006, 0) if A == 0 else pick(k, -0.466, -0.051, 0) if A == 1 else pick(k, 2.423, -0.019, 0) if A == 2 else pick(k, -6.365, 0.016, 0) if A == 3
        else pick(k, 3.308, -0.84, 1.696) if A == 4 else pick(k, 2.938, 2.01, 0) if A == 5 else pick(k, 3.308, -0.84, -1.696))
def ls(i: Nat) -> Real: ...
def pos(i: Nat, k: Nat) -> Real: ...
def tag(i: Nat) -> Nat: ...
def co(i: Nat) -> Real: ...
def sc(j: Nat) -> Nat: ...
@table(nall)
def sv(i: Nat) -> Real:
    return exp(ls(i))
@table(nall, 3)
def px(i: Nat, k: Nat) -> Real:
    return Rn(tag(i), k) if tag(i) < 7 else pos(i, k)
assert all(tag(o1 + i) < 7 for i in range(n1)) and all(tag(o0 + i) < 7 for i in range(n0)) and all(tag(oB + i) < 7 for i in range(nB))
assert all(sc(j) < mw and ls(oJ + j) == ls(ow + sc(j)) for j in range(nj)) and all(0 < co(ow + k) for k in range(mw))
assert all(0 < co(oP + j) for j in range(nP))
pi32 = pi * sqrt(pi)
def ke(s: Real, d: Real) -> Real:
    return exp(-d / s) / (s * sqrt(s) * pi32)
def ce(s: Real, d: Real) -> Real:
    return erf(sqrt(d / s)) / sqrt(d) if 0.0000001 < d else 2 / sqrt(pi) * (boys(0, d / s) / sqrt(s))
def s3(x: Real, y: Real, z: Real) -> Real:
    return x * x + y * y + z * z
def dl(i: Nat, j: Nat) -> Real:
    return 1 if i == j else 0
def dbl(i: Nat, j: Nat, x: Real) -> Real:
    return x if i == j else x + x
def DD(i: Nat, j: Nat) -> Real:
    return s3(px(i, 0) - px(j, 0), px(i, 1) - px(j, 1), px(i, 2) - px(j, 2))
@table(nall, nall)
def OV(i: Nat, j: Nat) -> Real:
    return ke(sv(i) + sv(j), DD(i, j))
@table(nall, nall)
def PS(i: Nat, j: Nat) -> Real:
    return sv(i) * sv(j) / (sv(i) + sv(j))
@table(nall, nall, 3)
def PP(i: Nat, j: Nat, k: Nat) -> Real:
    return sv(j) / (sv(i) + sv(j)) * px(i, k) + sv(i) / (sv(i) + sv(j)) * px(j, k)
def D4(i: Nat, j: Nat, k: Nat, l: Nat) -> Real:
    return s3(PP(i, j, 0) - PP(k, l, 0), PP(i, j, 1) - PP(k, l, 1), PP(i, j, 2) - PP(k, l, 2))
def I3(i: Nat, j: Nat, k: Nat) -> Real:
    return OV(i, j) * ke(PS(i, j) + sv(k), s3(PP(i, j, 0) - px(k, 0), PP(i, j, 1) - px(k, 1), PP(i, j, 2) - px(k, 2)))
def K4(i: Nat, j: Nat, k: Nat, l: Nat) -> Real:
    return ke(PS(i, j) + PS(k, l), D4(i, j, k, l))
def P4(i: Nat, j: Nat, k: Nat, l: Nat) -> Real:
    s = PS(i, j) + PS(k, l)
    d = D4(i, j, k, l)
    return OV(i, j) * OV(k, l) * (p0 + sum(co(op + m) * ke(s + sv(op + m), d) for m in range(mp)))
def C4(i: Nat, j: Nat, k: Nat, l: Nat) -> Real:
    return OV(i, j) * OV(k, l) * ce(PS(i, j) + PS(k, l), D4(i, j, k, l))
def TT(i: Nat, j: Nat) -> Real:
    return -4 * (OV(i, j) * (DD(i, j) / (sv(i) + sv(j)) ** 2 - 3 / (2 * (sv(i) + sv(j)))))
def H1(i: Nat, j: Nat) -> Real:
    return 1 / 2 * TT(i, j) - OV(i, j) * sum(Zn(A) * ce(PS(i, j), s3(PP(i, j, 0) - Rn(A, 0), PP(i, j, 1) - Rn(A, 1), PP(i, j, 2) - Rn(A, 2))) for A in range(7))
def IV(o: Nat, n: Nat, i: Nat, j: Nat) -> Real:
    return sum(co(o + k) * I3(i, j, o + k) for k in range(n))
Enuc = sum(Zn(A) * Zn(B) / sqrt(s3(Rn(B, 0) - Rn(A, 0), Rn(B, 1) - Rn(A, 1), Rn(B, 2) - Rn(A, 2))) for A in range(7) for B in range(A))

#S radial inequalities
def ut(N: Nat, m: Nat) -> Real:
    return (real(N + 1 - m) / m) ** 2
def ek(N: Nat, m: Nat, s: Real) -> Real:
    return ke(s, (m / real(N + 1 - m)) ** 4) if m <= N else 0
def rlo(N: Nat, m: Nat, e: Real, o: Nat, n: Nat, A: Nat) -> Real:
    return sum((e * co(o + k) * ek(N, m + 1 if 0 < e * co(o + k) else m, sv(o + k))) if A == 7 or tag(o + k) == A else 0 for k in range(n))
def pok(N: Nat, m: Nat) -> Nat:
    a = p0 + rlo(N, m, 1, op, mp, 7)
    return 1 if 0 < a and 1 <= a * (ut(N, m + 1) + shift + rlo(N, m, -1, ow, mw, 7)) else 0
assert 0 < sz(19) and all(pok(sz(19), m) == 1 for m in range(sz(19) + 1))
def nok(N: Nat, m: Nat, A: Nat) -> Nat:
    b = B0(A) + rlo(N, m, 1, oB, nB, A)
    c = k3(A) + rlo(N, m, -1, o1, n1, A)
    lo = rlo(N, m, -1, o0, n0, A)
    up = rlo(N, m, 1, o0, n0, A)
    u = ut(N, m + 1)
    return ((1 if 0 < b and 0 <= c and 0 <= lo and -up <= 2 * Zn(A) * u and 0 < u and b * Zn(A) <= (b * eps(A) - Zn(A) ** 2) * u else 0) if m < 300 else
        (1 if 0 < b and max(Zn(A) * ut(N, m) - lo, -up - Zn(A) * u) ** 2 <= b * (eps(A) * u ** 2 + c - Zn(A) * ut(N, m)) else 0))
assert 0 < sz(20) and all(nok(sz(20), m, A) == 1 for m in range(sz(20) + 1) for A in range(7))

#S inequalities in space
nc = sz(21)
def bp(d: Nat, i: Nat) -> Real: ...
def nn(t: Nat, i: Nat, j: Nat, k: Nat) -> Nat: ...
def no(t: Nat, i: Nat, j: Nat, k: Nat) -> Nat: ...
def near(i: Nat) -> Nat: ...
@table(2, nP + n1 + nj)
def tc(t: Nat, j: Nat) -> Real:
    return co(oP + j) if t == 0 else -(co(oP + j) * sv(oP + j) / 2)
def tn(t: Nat) -> Nat:
    return nP + n1 + nj if t == 0 else nP
def t0(t: Nat) -> Real:
    return k4 if t == 0 else theta
def dlo(i: Nat, x: Real, y: Real, z: Real, a: Real, b: Real, c: Real) -> Real:
    return s3(max(abs(x - px(i, 0)) - a, 0), max(abs(y - px(i, 1)) - b, 0), max(abs(z - px(i, 2)) - c, 0))
def dhi(i: Nat, x: Real, y: Real, z: Real, a: Real, b: Real, c: Real) -> Real:
    return s3(abs(x - px(i, 0)) + a, abs(y - px(i, 1)) + b, abs(z - px(i, 2)) + c)
def low(w: Real, i: Nat, x: Real, y: Real, z: Real, a: Real, b: Real, c: Real) -> Real:
    return w * ke(sv(i), dhi(i, x, y, z, a, b, c) if 0 < w else dlo(i, x, y, z, a, b, c))
def slope(w: Real, i: Nat, r: Real, v: Real, x: Real, y: Real, z: Real, a: Real, b: Real, c: Real) -> Real:
    def sec(h: Real) -> Real:
        return (w * ke(sv(i), h) - v) / (h - r)
    return -v / sv(i) if 0 < w else sec(dhi(i, x, y, z, a, b, c))
def box(t: Nat, o: Nat, n: Nat, x: Real, y: Real, z: Real, a: Real, b: Real, c: Real) -> Real:
    def ix(k: Nat) -> Nat:
        return oP + near(o + k)
    @table(n)
    def d(k: Nat) -> Real:
        return s3(x - px(ix(k), 0), y - px(ix(k), 1), z - px(ix(k), 2))
    @table(n)
    def r(k: Nat) -> Real:
        return d(k) if 0 < tc(t, near(o + k)) else dlo(ix(k), x, y, z, a, b, c)
    @table(n)
    def v(k: Nat) -> Real:
        return tc(t, near(o + k)) * ke(sv(ix(k)), r(k))
    @table(n)
    def s(k: Nat) -> Real:
        return slope(tc(t, near(o + k)), ix(k), r(k), v(k), x, y, z, a, b, c)
    def g(w: Real, e: Nat) -> Real:
        return abs(sum(s(k) * (w - px(ix(k), e)) for k in range(n)))
    return sum(v(k) + s(k) * (d(k) - r(k)) for k in range(n)) - 2 * (g(x, 0) * a + g(y, 1) * b + g(z, 2) * c) + min(sum(s(k) for k in range(n)), 0) * s3(a, b, c)
def tree(f: Nat, t: Nat, o: Nat, n: Nat, e: Real, x: Real, y: Real, z: Real, a: Real, b: Real, c: Real) -> Nat:
    return (0 if f == 0 else 1 if 0 < e + box(t, o, n, x, y, z, a, b, c) else 0 if f == 1 and show(x) + show(y) + show(z) + show(real(t)) < 1000000 else
        (0 if tree(f - 1, t, o, n, e, x - a / 2, y, z, a / 2, b, c) == 0 else tree(f - 1, t, o, n, e, x + a / 2, y, z, a / 2, b, c)) if b <= a and c <= a else
        (0 if tree(f - 1, t, o, n, e, x, y - b / 2, z, a, b / 2, c) == 0 else tree(f - 1, t, o, n, e, x, y + b / 2, z, a, b / 2, c)) if c <= b else
        (0 if tree(f - 1, t, o, n, e, x, y, z - c / 2, a, b, c / 2) == 0 else tree(f - 1, t, o, n, e, x, y, z + c / 2, a, b, c / 2)))
def cell(t: Nat, o: Nat, n: Nat, x: Real, y: Real, z: Real, a: Real, b: Real, c: Real) -> Nat:
    def lw(j: Nat) -> Real:
        return low(tc(t, j), oP + j, x, y, z, a, b, c)
    return tree(80, t, o, n, t0(t) + sum(lw(j) for j in range(tn(t))) - sum(lw(near(o + k)) for k in range(n)), x, y, z, a, b, c)
def bm(d: Nat, i: Nat) -> Real:
    return (bp(d, i) + bp(d, i + 1)) / 2
def bh(d: Nat, i: Nat) -> Real:
    return (bp(d, i + 1) - bp(d, i)) / 2
assert all(bp(d, 0) <= -10100 and 10100 <= bp(d, nc) and all(abs(px(oP + j, d)) <= 100 for j in range(tn(0))) for d in range(3)) and all(
    0 <= t0(t) + sum(min(tc(t, j), 0) * ke(sv(oP + j), 100000000) for j in range(tn(t))) for t in range(2))
assert all(((i * nc + j) * nc + k) % 997 != q or all(near(no(t, i, j, k) + u) < tn(t) and all(near(no(t, i, j, k) + v) < near(no(t, i, j, k) + u) for v in range(u)) for u in range(nn(t, i, j, k)))
    and cell(t, no(t, i, j, k), nn(t, i, j, k), bm(0, i), bm(1, j), bm(2, k), bh(0, i), bh(1, j), bh(2, k)) != 0 for q in range(997) for i in range(nc) for j in range(nc) for k in range(nc) for t in range(2))

#S basis
def Ud(a: Nat, m: Nat) -> Real: ...
@table(na, ns)
def U(a: Nat, m: Nat) -> Real:
    return 0 if a < M and nq <= m else Ud(a, m)
@table(nb, na)
def SG(i: Nat, a: Nat) -> Real:
    return sum(U(a, m) * OV(i, m) for m in range(ns))
@table(na, na)
def SS(a: Nat, b: Nat) -> Real:
    return sum(U(a, m) * SG(m, b) for m in range(ns))
def Kd(j: Nat, p: Nat, q: Nat) -> Real: ...
def Pz(z: Nat, p: Nat) -> Real: ...
def tz(z: Nat) -> Real: ...
def eg(z: Nat) -> Nat: ...
def Ld(z: Nat, y: Nat) -> Real: ...
def Oc(k: Nat, a: Nat) -> Real: ...
nO = sz(22)
@table(nj, M, M)
def KA(j: Nat, p: Nat, q: Nat) -> Real:
    return Kd(j, p, q) - Kd(j, q, p)
def La(z: Nat, y: Nat) -> Real:
    return Ld(z, y) if eg(z) == eg(y) else 0

# sums of squares
def lab(a: Nat) -> Nat: ...
def Fg(t: Nat, a: Nat, k: Nat) -> Real: ...
def rk(t: Nat, l: Nat) -> Nat: ...
def dg(t: Nat, a: Nat) -> Real: ...
@table(3, NN + 1, NN + 1)
def Gr0(t: Nat, a: Nat, b: Nat) -> Real:
    return ((sum(Fg(t, a, k) * Fg(t, b, k) for k in range(rk(t, lab(a)))) if lab(a) == lab(b) else 0) + (dg(t, a) ** 2 if a == b else 0)) if b <= a else 0
def Gr(t: Nat, a: Nat, b: Nat) -> Real:
    return Gr0(t, max(a, b), min(a, b))
def Gm(j: Nat, k: Nat) -> Real:
    return ke(sv(ow + sc(j)), DD(oJ + j, oJ + k)) / co(ow + sc(j)) if sc(j) == sc(k) else 0
def KF(a: Nat, j: Nat) -> Real:
    return KA(j, a // M, a % M) if a < NN else co(oJ + j)
@table(NN + 1, nj)
def KG(a: Nat, j: Nat) -> Real:
    return sum(KF(a, k) * Gm(j, k) for k in range(nj))
@table(NN + 1, NN + 1)
def Zs(a: Nat, b: Nat) -> Real:
    return Gr(0, a, b) + 1 / 2 * sum(KF(a, j) * KG(b, j) for j in range(nj))
def ZS(p: Nat, q: Nat, r: Nat, s: Nat) -> Real:
    return Zs(p * M + q, r * M + s)
def ZT(p: Nat, q: Nat, r: Nat, s: Nat) -> Real:
    return Gr(1, p * M + q, r * M + s)
def ZQ(p: Nat, q: Nat, r: Nat, s: Nat) -> Real:
    return Gr(2, p * M + q, r * M + s)
@table(M, M)
def X1(p: Nat, q: Nat) -> Real:
    return Zs(NN, p * M + q) + Zs(p * M + q, NN) + sum(SS(r, s) * (ZS(r, p, s, q) + 3 * ZT(r, p, s, q) - 2 * ZQ(r, p, s, q) - 2 * ZQ(p, r, q, s) + ZQ(r, p, q, s) + ZQ(p, r, s, q)) for r in range(M) for s in range(M))
def X2(p: Nat, q: Nat, r: Nat, s: Nat) -> Real:
    return ZS(r, p, q, s) - ZT(r, p, q, s) - ZT(s, p, q, r) - ZT(r, q, p, s) + ZQ(r, s, p, q)
X0 = Zs(NN, NN) + sum(ZQ(p, q, r, s) * (4 * SS(p, r) * SS(q, s) - 2 * SS(p, s) * SS(q, r)) for p in range(M) for q in range(M) for r in range(M) for s in range(M))
@table(nO, na)
def OS(k: Nat, a: Nat) -> Real:
    return sum(Oc(k, b) * SS(b, a) for b in range(na))
w0 = sum(co(ow + k) * ke(sv(ow + k), 0) for k in range(mw))
lower = Enuc - X0 - 19 * kap - 19 / 2 * w0 - 171 * shift - 2 * sum(Oc(k, a) * OS(k, a) for k in range(nO) for a in range(na))
assert -81.90291 <= show(lower)
assert psd(nZ, lambda z, y: La(z, y)) and all(eg(z) < 3 for z in range(nZ))
@table(nZ, M)
def WX(z: Nat, p: Nat) -> Real:
    return SG(ns + z, p) + sum(Pz(z, q) * SS(q, p) for q in range(M))
def WW(z: Nat, y: Nat) -> Real:
    return OV(ns + z, ns + y) + sum(Pz(z, p) * SG(ns + y, p) for p in range(M)) + sum(Pz(y, p) * WX(z, p) for p in range(M))
assert all(show(sum((sum(La(z, y) * tz(z) * tz(y) * WW(z, y) for y in range(nZ)) if eg(z) == e else 0) for z in range(nZ))) <= 1 for e in range(3))

#S one-body inequality
def Fi(a: Nat, i: Nat) -> Real: ...
def Lm(w: Nat, a: Nat) -> Real: ...
@table(nv, nv)
def VV(k: Nat, l: Nat) -> Real:
    return dbl(k, l, co(oJ + k) * co(oJ + l) * OV(oJ + k, oJ + l))
@table(ns, ns)
def Hp0(i: Nat, j: Nat) -> Real:
    return (H1(i, j) + IV(oJ, nj, i, j) - IV(oB, nB, i, j) + (kap - sum(B0(A) for A in range(7))) * OV(i, j)
        - OV(i, j) * sum(VV(k, l) * K4(i, j, oJ + k, oJ + l) for k in range(nv) for l in range(k + 1)) / k2) if j <= i else 0
@table(2, ns, na)
def Hp1(t: Nat, i: Nat, b: Nat) -> Real:
    return sum(U(b, j) * (Hp0(max(i, j), min(i, j)) if t == 0 else TT(i, j)) for j in range(ns))
@table(2, na, na)
def Hp2(t: Nat, a: Nat, b: Nat) -> Real:
    return sum(U(a, i) * Hp1(t, i, b) for i in range(ns))
assert psd(na, lambda a, b: (10000 * SS(a, b) if a < nl else Hp2(1, a, b)) - 0.000001 * dl(a, b))
@table(nb, ns)
def VG(i: Nat, m: Nat) -> Real:
    return IV(oJ, nv, m, i)
@table(na, nb)
def LF(a: Nat, i: Nat) -> Real:
    return sum(Fi(a, j) * OV(i, j) for j in range(nb)) - 2 * sum(U(a, m) * VG(i, m) for m in range(ns))
@table(nb, nb)
def CG(i: Nat, j: Nat) -> Real:
    return ce(sv(i) + sv(j), DD(i, j)) / (4 * pi)
@table(nb, na)
def CX(i: Nat, a: Nat) -> Real:
    return sum(U(a, m) * CG(i, m) for m in range(ns))
@table(na, na)
def CC(a: Nat, b: Nat) -> Real:
    return sum(U(a, m) * CX(m, b) for m in range(ns))
@table(M, nj, nq)
def KU(q: Nat, j: Nat, m: Nat) -> Real:
    return sum(KA(j, p, q) * U(p, m) for p in range(M))
@table(ns, nj, nq)
def G3(i: Nat, j: Nat, m: Nat) -> Real:
    return I3(oJ + j, m, i)
@table(M, ns)
def RG(q: Nat, i: Nat) -> Real:
    return sum(KU(q, j, m) * G3(i, j, m) for j in range(nj) for m in range(nq))
@table(M, na)
def RC(q: Nat, a: Nat) -> Real:
    return sum(U(a, i) * RG(q, i) for i in range(ns))
@table(nj, nq, nj, nq)
def G4(k: Nat, n: Nat, j: Nat, m: Nat) -> Real:
    return OV(oJ + j, m) * OV(oJ + k, n) * K4(oJ + j, m, oJ + k, n)
@table(nj, nq, M)
def R1(k: Nat, n: Nat, q: Nat) -> Real:
    return sum(KU(q, j, m) * G4(k, n, j, m) for j in range(nj) for m in range(nq))
@table(M, na)
def RD(q: Nat, a: Nat) -> Real:
    return sum(RC(q, b) * SS(b, a) for b in range(na)) - 2 * RC(q, a)
@table(M, M)
def YM(p: Nat, q: Nat) -> Real:
    return X1(p, q) + (sum(KU(q, k, n) * R1(k, n, p) for k in range(nj) for n in range(nq)) + sum(RC(q, a) * RD(p, a) for a in range(na))) / (4 * k5)
@table(na, M)
def YS(b: Nat, p: Nat) -> Real:
    return RC(p, b) - sum(YM(p, q) * SS(q, b) for q in range(M))
nw = na + nt
@table(nw, na)
def Lr(w: Nat, a: Nat) -> Real:
    return Lm(w, a) if a < nl else (kap * dl(a, w) + sum(OS(k, w) * Oc(k, a) for k in range(nO)) + 1 / 2 * sum(SS(p, w) * RC(p, a) for p in range(M))) if w < na else 0
@table(nw, na)
def Lt(w: Nat, a: Nat) -> Real:
    return dl(a, w) / 2 if a < nl else Lm(w, a)
@table(nw, na)
def FS(w: Nat, a: Nat) -> Real:
    return sum(Fi(w, i) * SG(i, a) for i in range(nb)) if w < na else -SG(ns + (w - na), a)
@table(nw, na)
def FC(w: Nat, a: Nat) -> Real:
    return sum(Fi(w, i) * CX(i, a) for i in range(nb)) if w < na else -CX(ns + (w - na), a)
@table(nw, nb)
def FG(w: Nat, j: Nat) -> Real:
    return sum(Fi(w, i) * CG(j, i) for i in range(nb)) if w < na else -CG(j, ns + (w - na))
@table(nw, na)
def NT(w: Nat, a: Nat) -> Real:
    return 2 * FS(w, a) + sum(Lt(w, b) * Hp2(1, b, a) + 2 * Lr(w, b) * SS(b, a) for b in range(na))
@table(nw, na)
def NR(w: Nat, a: Nat) -> Real:
    return 2 * FC(w, a) + sum(Lr(w, b) * CC(b, a) for b in range(na))
def NF(v: Nat, w: Nat) -> Real:
    return (sum(Lt(w, a) * NT(v, a) + Lr(w, a) * NR(v, a) for a in range(na))
        + (sum(Fi(w, j) * FG(v, j) for j in range(nb)) if w < na and v < na else -FG(w, ns + (v - na)) if w < na else -FG(v, ns + (w - na))))
def Ayy(a: Nat, b: Nat) -> Real:
    return Hp2(0, a, b) - sum(Fi(b, i) * LF(a, i) for i in range(nb)) / k2 + sum(SS(p, a) * YS(b, p) for p in range(M)) + sum(OS(k, a) * OS(k, b) for k in range(nO))
def Aty(z: Nat, b: Nat) -> Real:
    return SG(ns + z, b) - sum(Pz(z, p) * SS(p, b) for p in range(M))
def AA(v: Nat, w: Nat) -> Real:
    return ((Ayy(v, w) if w < na else 0) if v < na else
        (-2 * Aty(v - na, w) if w < na else La(v - na, w - na) if w - na < nZ else 0) if v - na < nZ else dl(v, w) / co(oP + (v - na - nZ)))
assert psd(nw, lambda v, w: AA(v, w) - 1 / eta * NF(v, w))

#S two-body inequality
def tr(a: Nat, b: Nat) -> Nat: ...
def ia(t: Nat) -> Nat: ...
def ib(t: Nat) -> Nat: ...
nT = sz(23)
assert all(ia(tr(a, b)) == max(a, b) and ib(tr(a, b)) == min(a, b) for a in range(nq) for b in range(nq))
@table(nT, nT)
def T0(t: Nat, u: Nat) -> Real:
    return P4(ia(t), ib(t), ia(u), ib(u)) if u <= t else 0
@table(nT, nq, M)
def T1(t: Nat, c: Nat, s: Nat) -> Real:
    return sum(U(s, d) * T0(max(t, tr(c, d)), min(t, tr(c, d))) for d in range(nq))
@table(nT, M, M)
def T2(t: Nat, r: Nat, s: Nat) -> Real:
    return sum(U(r, c) * T1(t, c, s) for c in range(nq)) if s <= r else 0
@table(M, M, nq, M)
def T3(r: Nat, s: Nat, a: Nat, q: Nat) -> Real:
    return sum(U(q, b) * T2(tr(a, b), r, s) for b in range(nq)) if s <= r else 0
@table(3, nq, nq)
def ZE(e: Nat, a: Nat, b: Nat) -> Real:
    return sum(tz(z) * P4(ns + z, a, ns + z, b) if eg(z) == e else 0 for z in range(nZ))
@table(3, M, M)
def ZF(e: Nat, p: Nat, q: Nat) -> Real:
    return sum(U(p, a) * sum(U(q, b) * ZE(e, a, b) for b in range(nq)) for a in range(nq))
ND = NN + 3
@table(3, ND)
def TE(e: Nat, a: Nat) -> Real:
    return -sum(tz(z) * Pz(z, a // M) * Pz(z, a % M) if eg(z) == e else 0 for z in range(nZ)) if a < NN else dl(a - NN, e)
def te(e: Nat, z: Nat) -> Real:
    return tz(z) if eg(z) == e else 0
@table(ND, ND)
def PM(a: Nat, b: Nat) -> Real:
    return ((sum(U(a // M, i) * T3(max(a % M, b % M), min(a % M, b % M), i, b // M) for i in range(nq)) if b < NN else ZF(b - NN, a // M, a % M)) if a < NN else
        ZF(a - NN, b // M, b % M) if b < NN else sum((te(a - NN, z) * sum(te(b - NN, y) * P4(ns + z, ns + y, ns + z, ns + y) for y in range(nZ))) for z in range(nZ)))
def XM(a: Nat, b: Nat) -> Real:
    return 2 * ((X2(a // M, a % M, b // M, b % M) if a < NN and b < NN else 0) - sum(TE(e, a) * TE(e, b) for e in range(3)))
def sw(a: Nat) -> Nat: ...
def bk(a: Nat) -> Nat: ...
def bn(b: Nat) -> Nat: ...
def bl(b: Nat, k: Nat) -> Nat: ...
def bi(a: Nat) -> Nat: ...
def blk(a: Nat) -> Nat:
    return bk(a) % 4
assert all(sw(a) < ND and sw(sw(a)) == a for a in range(ND)) and all(bi(a) < bn(blk(a)) and bl(blk(a), bi(a)) == a for a in range(ND)) and all(
    bl(b, k) < ND and blk(bl(b, k)) == b and bi(bl(b, k)) == k for b in range(4) for k in range(bn(b)))
hs = sqrt(1 / 2)
def rot(a: Nat, x: Real, y: Real) -> Real:
    return x if sw(a) == a else hs * (y + x) if a < sw(a) else hs * (y - x)
def PX(a: Nat, b: Nat) -> Real:
    return rot(a, rot(b, PM(a, b), PM(a, sw(b))), rot(b, PM(sw(a), b), PM(sw(a), sw(b))))
def XX(a: Nat, b: Nat) -> Real:
    return rot(a, rot(b, XM(a, b), XM(a, sw(b))), rot(b, XM(sw(a), b), XM(sw(a), sw(b))))
@table(ND, ND)
def PB(a: Nat, b: Nat) -> Real:
    return PX(a, b) + cst(8) * dl(a, b) if blk(a) == blk(b) else 0
@table(ND, ND)
def XB(a: Nat, b: Nat) -> Real:
    return (XX(a, b) + XX(b, a)) / 2 + cst(9) * dl(a, b) if blk(a) == blk(b) else 0
assert psd(ND, lambda a, b: PB(b, a) - PX(a, b))
assert psd(ND, lambda a, b: XB(a, b) - XX(a, b))
@table(ND, ND)
def XP(b: Nat, i: Nat) -> Real:
    return sum(XB(i, bl(blk(b), k)) * PB(b, bl(blk(b), k)) for k in range(bn(blk(b)))) if blk(b) == blk(i) else 0
@table(ND, ND)
def PY(a: Nat, b: Nat) -> Real:
    return sum(PB(a, bl(blk(a), k)) * XP(b, bl(blk(a), k)) for k in range(bn(blk(a)))) if b <= a and blk(a) == blk(b) else 0
assert psd(ND, lambda a, b: PB(b, a) - PY(max(a, b), min(a, b)) - 0.000000001 * dl(a, b))

#S upper bound
def Ch(a: Nat, m: Nat) -> Real: ...
@table(19, 19)
def Sh(a: Nat, b: Nat) -> Real:
    return sum(Ch(a, m) * sum(Ch(b, n) * OV(oH + m, oH + n) for n in range(nH)) for m in range(nH)) if (a // 10 == b // 10) else 0
@table(19, 19)
def GS(a: Nat, b: Nat) -> Real:
    return dl(a, b) - sum(sum(GS(j, c) * Sh(a, c) for c in range(19)) / sum(GS(j, c) * sum(GS(j, d) * Sh(c, d) for d in range(19)) for c in range(19)) * GS(j, b) for j in range(a))
@table(19)
def Nh(j: Nat) -> Real:
    return sum(GS(j, c) * sum(GS(j, d) * Sh(c, d) for d in range(19)) for c in range(19))
assert all(0 < Nh(j) for j in range(19)) and all(a // 10 == b // 10 or GS(a, b) == 0 for a in range(19) for b in range(19))
@table(19, nH)
def Oh(a: Nat, m: Nat) -> Real:
    return sum(GS(a, b) * Ch(b, m) for b in range(19)) / sqrt(Nh(a))
@table(2, nH, nH)
def Dh(s: Nat, m: Nat, n: Nat) -> Real:
    return sum(Oh(a, m) * Oh(a, n) if a // 10 == s else 0 for a in range(19))
def Dt(m: Nat, n: Nat) -> Real:
    return Dh(0, m, n) + Dh(1, m, n)
def E4(a: Nat, b: Nat, c: Nat, d: Nat) -> Real:
    return C4(oH + a, oH + b, oH + c, oH + d) * (Dt(a, b) * Dt(c, d) - sum(Dh(s, a, c) * Dh(s, b, d) + Dh(s, a, d) * Dh(s, b, c) for s in range(2)) / 2)
upper = Enuc + sum(Dt(a, b) * H1(oH + a, oH + b) for a in range(nH) for b in range(nH)) + sum(dbl(a, c, sum(dbl(a, b, sum(dbl(c, d, E4(a, b, c, d)) for d in range(c + 1))) for b in range(a + 1))) for a in range(nH) for c in range(a + 1)) / 2
assert show(upper) < -79.448603
```

The certificate's arrays, by value or by size: sz: 24; cst = [0.24350000000000005, 0.22, 0.045, 0.088, 0.016, 0.1681, 1007.7500150000002, 0.001, 2e-07, 2e-06]; eps = [0.002, 0.0025, 0.003, 0.0004, 0.0004, 0.0004, 0.0004]; k3 = [0.004, 0.005, 0.006, 0.001, 0.001, 0.001, 0.001]; B0: 7; ls: 2760; pos: 2760 × 3; tag: 2760; co: 2760; sc: 40; bp: 3 × 19; nn: 2 × 18 × 18 × 18; no: 2 × 18 × 18 × 18; near: 463384; Ud: 335 × 335; Kd: 40 × 54 × 54; Pz: 312 × 54; tz: 312; eg: 312; Ld: 312 × 312; Oc: 70 × 335; lab: 2917; Fg: 3 × 2917 × 207; rk = [[207, 122], [115, 65], [114, 40]]; dg: 3 × 2917; Fi: 335 × 2525; Lm: 1834 × 335; tr: 107 × 107; ia: 5778; ib: 5778; sw: 2919; Ch: 19 × 100; bk: 2919; bn = [840, 648, 783, 648]; bl: 4 × 2916; bi: 2919.

The calls to `show` printed:

```text
[-81.90290374765316341325358 +/- 3.01e-24]
[0.9999900000999807228536000 +/- 3.28e-27]
[0.9999900001000057093715118 +/- 1.90e-26]
[0.9999900001000118563396776 +/- 1.24e-26]
[-79.44860318296860418968455 +/- 2.40e-24]
```

## Proof

Comments that start with `-->` or `/->` are Lean's own output: what is new in the first goal and its hypotheses before the next tactic, apart from very long entries. In them, … is a subterm that hasn't changed since that goal or hypothesis was last shown.

```lean
noncomputable section
open MeasureTheory Finset Real Filter Topology
section
variable {α β : Type*} [MeasureSpace α] [MeasureSpace β] {f g : α → ℝ}
def Bd (f : α → ℝ) : Prop := Measurable f ∧ ∃ C, ∀ x, |f x| ≤ C
def BI (f : α → ℝ) : Prop := Bd f ∧ Integrable f
lemma Bd.const (c : ℝ) : Bd (fun _ : α => c) := ⟨measurable_const, |c|, fun _ => le_rfl⟩
lemma Bd.add (a : Bd f) (b : Bd g) : Bd (fun x => f x + g x) := …  -- left out, as it's much like another proof
lemma Bd.mul (a : Bd f) (b : Bd g) : Bd (fun x => f x * g x) := …  -- left out, as it's much like another proof
lemma Bd.sub (a : Bd f) (b : Bd g) : Bd (fun x => f x - g x) := by
  simpa [sub_eq_add_neg] using a.add ((Bd.const (-1)).mul b)
lemma Bd.sq (a : Bd f) : Bd (fun x => f x ^ 2) := by simpa [pow_two] using a.mul a
lemma Bd.comp (a : Bd f) {h : β → α} (m : Measurable h) : Bd (fun x => f (h x)) :=
  ⟨a.1.comp m, a.2.imp fun _ k _ => k _⟩
lemma Bd.sum {ι} (s : Finset ι) {f : ι → α → ℝ} (h : ∀ i, Bd (f i)) : Bd (fun x => ∑ i ∈ s, f i x) := …  -- left out, as it's much like another proof
lemma Bd.int (a : Bd f) (b : Integrable g) : Integrable (fun x => f x * g x) := by
  obtain ⟨a, C, h⟩ := a
  exact b.bdd_mul a.aestronglyMeasurable (ae_of_all _ h)
lemma Bd.intr (a : Bd f) (b : Integrable g) : Integrable (fun x => g x * f x) := by
  simpa [mul_comm] using a.int b
lemma BI.zero : BI (fun _ : α => 0) := ⟨.const 0, integrable_zero _ _ _⟩
lemma BI.add (a : BI f) (b : BI g) : BI (fun x => f x + g x) := ⟨a.1.add b.1, a.2.add b.2⟩
lemma BI.sub (a : BI f) (b : BI g) : BI (fun x => f x - g x) := ⟨a.1.sub b.1, a.2.sub b.2⟩
lemma Bd.bi (a : Bd f) (b : BI g) : BI (fun x => f x * g x) := ⟨a.mul b.1, a.int b.2⟩
lemma BI.bd (a : BI f) (b : Bd g) : BI (fun x => f x * g x) := ⟨a.1.mul b, b.intr a.2⟩
lemma BI.mul (a : BI f) (b : BI g) : BI (fun x => f x * g x) := a.1.bi b
lemma BI.sq (a : BI f) : BI (fun x => f x ^ 2) := by simpa [pow_two] using a.mul a
lemma BI.cm (a : BI f) (c : ℝ) : BI (fun x => c * f x) := (Bd.const c).bi a
lemma BI.sum {ι} (s : Finset ι) {f : ι → α → ℝ} (h : ∀ i, BI (f i)) : BI (fun x => ∑ i ∈ s, f i x) :=
  ⟨.sum s fun i => (h i).1, integrable_finset_sum _ fun i _ => (h i).2⟩
lemma BI.mono (a : BI f) (m : Measurable g) (h : ∀ x, |g x| ≤ f x) : BI g :=
  ⟨⟨m, a.1.2.imp fun _ k x => (h x).trans ((le_abs_self _).trans (k x))⟩, a.2.mono' m.aestronglyMeasurable (ae_of_all _ h)⟩
lemma BI.prod [SigmaFinite (volume : Measure β)] {g : β → ℝ} (a : BI f) (b : BI g) : BI (fun x : α × β => f x.1 * g x.2) :=
  ⟨(a.1.comp measurable_fst).mul (b.1.comp measurable_snd), a.2.mul_prod b.2⟩
/-- `f` is integrable with integral `a`. -/
def HI (f : α → ℝ) (a : ℝ) : Prop := Integrable f ∧ ∫ x, f x = a
lemma hi (h : Integrable f) : HI f (∫ x, f x) := ⟨h, rfl⟩
lemma BI.hi (h : BI f) : HI f (∫ x, f x) := ⟨h.2, rfl⟩
variable {a b : ℝ}
lemma HI.add (h : HI f a) (k : HI g b) : HI (fun x => f x + g x) (a+b) := ⟨h.1.add k.1, by rw [integral_add h.1 k.1, h.2, k.2]⟩
lemma HI.sub (h : HI f a) (k : HI g b) : HI (fun x => f x - g x) (a-b) := ⟨h.1.sub k.1, by rw [integral_sub h.1 k.1, h.2, k.2]⟩
lemma HI.cm (h : HI f a) (c : ℝ) : HI (fun x => c * f x) (c*a) := ⟨h.1.const_mul c, by rw [integral_const_mul, h.2]⟩
lemma HI.sum {ι} (s : Finset ι) {f : ι → α → ℝ} {a : ι → ℝ} (h : ∀ i ∈ s, HI (f i) (a i)) : HI (fun x => ∑ i ∈ s, f i x) (∑ i ∈ s, a i) := …  -- left out, as it's much like another proof
lemma HI.of (h : HI f a) (e : ∀ x, g x = f x) (k : b = a) : HI g b := by rwa [funext e, k]
lemma HI.ae (h : HI f a) (k : HI g b) (e : ∀ᵐ x, f x ≤ g x) : a ≤ b := h.2 ▸ k.2 ▸ integral_mono_ae h.1 k.1 e
lemma HI.le (h : HI f a) (k : HI g b) (e : ∀ x, f x ≤ g x) : a ≤ b := h.ae k (ae_of_all _ e)
lemma HI.zero : HI (fun _ : α => 0) 0 := by simp [HI]
lemma HI.eq (h : HI f a) (k : HI g b) (e : ∀ x, f x = g x) : a = b := (h.le k fun x => (e x).le).antisymm (k.le h fun x => (e x).ge)
lemma BI.cs [TopologicalSpace α] [OpensMeasurableSpace α] [IsFiniteMeasureOnCompacts (volume : Measure α)] (c : Continuous f) (h : HasCompactSupport f) : BI f :=
  ⟨⟨c.measurable, c.bounded_above_of_compact_support h⟩, c.integrable_of_hasCompactSupport h⟩
variable [SigmaFinite (volume : Measure α)] {n : ℕ}
lemma consMP : MeasurePreserving (fun p : α × (Fin n → α) => (Fin.cons p.1 p.2 : Fin (n+1) → α)) ∧ MeasurableEmbedding (fun p : α × (Fin n → α) => (Fin.cons p.1 p.2 : Fin (n+1) → α)) := by
  have : (fun p : α × (Fin n → α) => (Fin.cons p.1 p.2 : Fin (n+1) → α)) = (MeasurableEquiv.piFinSuccAbove (fun _ => α) 0).symm := by
    funext p; simp [MeasurableEquiv.piFinSuccAbove, Fin.consEquiv]
  rw [this]; exact ⟨(volume_preserving_piFinSuccAbove _ 0).symm, MeasurableEquiv.measurableEmbedding _⟩
lemma HI.cons {F : (Fin (n+1) → α) → ℝ} : HI F a ↔ HI (fun p : α × (Fin n → α) => F (Fin.cons p.1 p.2)) a := by
  unfold HI; rw [← consMP.1.integral_comp consMP.2 F, ← consMP.1.integrable_comp_emb consMP.2]; /-> ⊢ Integrable (F ∘ fun p => Fin.cons p.1 p.2) volume ∧ ∫ (x : α × (Fin n → α)), F (Fin.cons x.1 x.2) ∂volume = a ↔ Integrable (fun p => F (Fin.cons p.1 p.2)) volume ∧ ∫ (x : α × (Fin n → α)), (fun p => F (Fin.cons p.1 p.2)) x = a -/ rfl
lemma HI.right [SigmaFinite (volume : Measure β)] {F : α × β → ℝ} (h : HI F a) : HI (fun x => ∫ y, F (y,x)) a :=
  ⟨h.1.integral_prod_right, (integral_prod_symm _ h.1).symm.trans h.2⟩
lemma HI.split {F : (Fin (n+1) → α) → ℝ} (h : HI F a) : HI (fun x : Fin n → α => ∫ y, F (Fin.cons y x)) a := (HI.cons.1 h).right
lemma HI.perm {F : (Fin n → α) → ℝ} (h : HI F a) (p : Equiv.Perm (Fin n)) : HI (fun x : Fin n → α => F (x ∘ p)) a := by
  have m := (volume_measurePreserving_piCongrLeft (fun _ : Fin n => α) p).symm
  --> m : MeasurePreserving (⇑(MeasurableEquiv.piCongrLeft (fun x => α) p).symm) volume volume
  exact ⟨(m.integrable_comp_emb (MeasurableEquiv.measurableEmbedding _)).2 h.1, (m.integral_comp' F).trans h.2⟩
lemma Bd.slice {F : (Fin (n+1) → α) → ℝ} (h : Bd F) (x : Fin n → α) : Bd (fun y => F (Fin.cons y x)) :=
  h.comp (consMP.2.measurable.comp (measurable_id.prodMk measurable_const))
lemma Bd.avg {F : (Fin (n+1) → α) → ℝ} (h : Bd F) (k : BI f) : Bd (fun x : Fin n → α => ∫ y, f y * F (Fin.cons y x)) := by
  refine ⟨((k.1.comp measurable_fst).mul (h.comp consMP.2.measurable)).1.stronglyMeasurable.integral_prod_left'.measurable, ?_⟩
  --> ⊢ ∃ C, ∀ (x : Fin n → α), |(fun x => ∫ (y : α), f y * F (Fin.cons y x)) x| ≤ C
  obtain ⟨C, c⟩ := h.2
  --> C : ℝ;  c : ∀ (x : Fin (n + 1) → α), |F x| ≤ C
  refine ⟨∫ y, |f y| * C, fun x => ?_⟩
  --> x : Fin n → α  ⊢ |(fun x => ∫ (y : α), f y * F (Fin.cons y x)) x| ≤ ∫ (y : α), |f y| * C
  rw [← Real.norm_eq_abs]
  --> ⊢ ‖(fun x => ∫ (y : α), f y * F (Fin.cons y x)) x‖ ≤ ∫ (y : α), |f y| * C
  refine norm_integral_le_of_norm_le (k.2.abs.mul_const C) (ae_of_all _ fun y => ?_)
  --> y : α  ⊢ ‖f y * F (Fin.cons y x)‖ ≤ |f y| * C
  rw [Real.norm_eq_abs, abs_mul]; gcongr; /-> ⊢ |F (Fin.cons y x)| ≤ C -/ exact c _
lemma HI.pi {f : Fin n → α → ℝ} (h : ∀ i, Integrable (f i)) : HI (fun x : Fin n → α => ∏ i, f i (x i)) (∏ i, ∫ y, f i y) :=
  ⟨Integrable.fintype_prod h, integral_fintype_prod_eq_prod f⟩
end

def kk (s d : ℝ) : ℝ := exp (-d/s) / (s * √s * (π * √π))
def ng (s : ℝ) (A x : Space) : ℝ := kk s (‖x-A‖^2)
lemma nsq (A B : Space) : ‖A-B‖^2 = ∑ k, (A k - B k)^2 := by simp [EuclideanSpace.norm_sq_eq]
section
variable {s t : ℝ}
lemma kk_pos (h : 0 < s) (d) : 0 < kk s d := by unfold kk; /-> ⊢ 0 < rexp (-d / s) / (s * √s * (π * √π)) -/ positivity
lemma kk_anti (h : 0 < s) {d e} (k : d ≤ e) : kk s e ≤ kk s d := by unfold kk; /-> ⊢ rexp (-e / s) / (s * √s * (π * √π)) ≤ rexp (-d / s) / (s * √s * (π * √π)) -/ gcongr
@[fun_prop] lemma kk_c (s) {α} [TopologicalSpace α] {f : α → ℝ} (h : Continuous f) : Continuous fun x => kk s (f x) := by unfold kk; /-> ⊢ Continuous[inst✝, _] fun x => rexp (-f x / s) / (s * √s * (π * √π)) -/ fun_prop
lemma ng_hi (h : 0 < s) (A) : HI (ng s A) 1 := by
  have : ∫ x, ng s A x = 1 := by
    unfold ng kk
    --> ⊢ ∫ (x : Space), rexp (-‖x - A‖ ^ 2 / s) / (s * √s * (π * √π)) = 1
    rw [integral_div, integral_sub_right_eq_self (fun x : Space => exp (-‖x‖^2/s))]
    --> ⊢ (∫ (x : Space), rexp (-‖x‖ ^ 2 / s) ∂volume) / (s * √s * (π * √π)) = 1
    simp_rw [show ∀ x : Space, -‖x‖^2/s = -s⁻¹ * ‖x‖^2 from fun x => by ring]
    --> ⊢ (∫ (x : Space), rexp (-s⁻¹ * ‖x‖ ^ 2) ∂volume) / (s * √s * (π * √π)) = 1
    rw [GaussianFourier.integral_rexp_neg_mul_sq_norm (inv_pos.2 h), finrank_euclideanSpace_fin,
      show ((3:ℕ):ℝ)/2 = 1+1/2 by norm_num, rpow_add (by positivity), ← sqrt_eq_rpow, rpow_one, div_inv_eq_mul, sqrt_mul pi_pos.le]
    --> ⊢ π * s * (√π * √s) / (s * √s * (π * √π)) = 1
    field_simp
  exact ⟨integrable_of_integral_eq_one this, this⟩
lemma ng_bi (h : 0 < s) (A) : BI (ng s A) :=
  ⟨⟨Continuous.measurable (by unfold ng; fun_prop), kk s 0, fun x => by
    --> ⊢ |ng s A x| ≤ kk s 0
    rw [ng, abs_of_pos (kk_pos h _)]; exact kk_anti h (sq_nonneg _)⟩, (ng_hi h A).1⟩
def mid (s t : ℝ) (A B : Space) : Space := (t/(s+t)) • A + (s/(s+t)) • B
lemma ng_mul (h : 0 < s) (k : 0 < t) (A B x) : ng s A x * ng t B x = kk (s+t) (‖A-B‖^2) * ng (s*t/(s+t)) (mid s t A B) x := by
  unfold ng kk
  --> ⊢ rexp (-‖x - A‖ ^ 2 / s) / (s * √s * (π * √π)) * (rexp (-‖x - B‖ ^ 2 / t) / (t * √t * (π * √π))) = rexp (-‖A - B‖ ^ 2 / (s + t)) / ((s + t) * √(s + t) * (π * √π)) * (rexp (-‖x - mid s t A B‖ ^ 2 / (s * t / (s + t))) / (s * t / (s + t) * √(s * t / (s + t)) * (π * √π)))
  rw [div_mul_div_comm, div_mul_div_comm, ← exp_add, ← exp_add]
  --> ⊢ rexp (-‖x - A‖ ^ 2 / s + -‖x - B‖ ^ 2 / t) / (s * √s * (π * √π) * (t * √t * (π * √π))) = rexp (-‖A - B‖ ^ 2 / (s + t) + -‖x - mid s t A B‖ ^ 2 / (s * t / (s + t))) / ((s + t) * √(s + t) * (π * √π) * …)
  congr 1
  --> ⊢ rexp (-‖x - A‖ ^ 2 / s + -‖x - B‖ ^ 2 / t) = rexp (-‖A - B‖ ^ 2 / (s + t) + -‖x - mid s t A B‖ ^ 2 / (s * t / (s + t)))
  · congr 1; simp [nsq, Fin.sum_univ_three, mid]; field_simp; ring
  --> ⊢ s * √s * (π * √π) * (t * √t * (π * √π)) = (s + t) * √(s + t) * (π * √π) * …
  · rw [sqrt_div (by positivity), sqrt_mul h.le]; /-> ⊢ … = (s + t) * √(s + t) * (π * √π) * (s * t / (s + t) * (√s * √t / √(s + t)) * (π * √π)) -/ field_simp
lemma ng_ov (h : 0 < s) (k : 0 < t) (A B) : HI (fun x => ng s A x * ng t B x) (kk (s+t) (‖A-B‖^2)) :=
  ((ng_hi (by positivity) _).cm _).of (ng_mul h k A B) (by simp)
lemma dexp (y : ℝ) : y * exp (-y) ≤ 1 := by
  rw [exp_neg, ← div_eq_mul_inv, div_le_one (exp_pos _)]; linarith [add_one_le_exp y]
lemma ng_r (h : 0 < s) (A) : BI (fun x => ‖x-A‖^2 * ng s A x) := by
  refine ((ng_bi (show 0 < 2*s by positivity) A).cm (4*s*√2)).mono (Continuous.measurable (by unfold ng; fun_prop)) fun x => ?_
  --> x : Space  ⊢ |‖x - A‖ ^ 2 * ng s A x| ≤ 4 * s * √2 * ng (2 * s) A x
  unfold ng; rw [abs_of_nonneg (mul_nonneg (sq_nonneg _) (kk_pos h _).le)]
  --> ⊢ ‖x - A‖ ^ 2 * kk s (‖x - A‖ ^ 2) ≤ 4 * s * √2 * kk (2 * s) (‖x - A‖ ^ 2)
  generalize ‖x-A‖^2 = d
  --> d : ℝ  ⊢ d * kk s d ≤ 4 * s * √2 * kk (2 * s) d
  refine le_trans (le_of_eq ?_) (mul_le_of_le_one_right (by unfold kk; positivity) (dexp (d/(2*s))))
  --> ⊢ d * kk s d = 4 * s * √2 * kk (2 * s) d * (d / (2 * s) * rexp (-(d / (2 * s))))
  unfold kk
  --> ⊢ d * (rexp (-d / s) / (s * √s * (π * √π))) = 4 * s * √2 * (rexp (-d / (2 * s)) / (2 * s * √(2 * s) * (π * √π))) * …
  rw [show -d/s = -d/(2*s) + -(d/(2*s)) by ring, exp_add, sqrt_mul (by norm_num)]; field_simp; /-> ⊢ d * 2 ^ 2 = d * 4 -/ ring
lemma co_le (x A : Space) (k) : (x k - A k)^2 ≤ ‖x-A‖^2 := by
  rw [nsq]; exact single_le_sum (f := fun k => (x k - A k)^2) (fun _ _ => sq_nonneg _) (mem_univ k)
lemma ng_p (h : 0 < s) (A) {P : Space → ℝ} (m : Measurable P) (b : ∀ x, |P x| ≤ 1+‖x-A‖^2) : BI (fun x => P x * ng s A x) :=
  ((ng_bi h A).add (ng_r h A)).mono (m.mul (ng_bi h A).1.1) fun x => by
    --> ⊢ |P x * ng s A x| ≤ ng s A x + ‖x - A‖ ^ 2 * ng s A x
    have : 0 < ng s A x := kk_pos h _
    rw [abs_mul, abs_of_pos this]; /-> ⊢ |P x| * ng s A x ≤ ng s A x + ‖x - A‖ ^ 2 * ng s A x -/ nlinarith [b x]
lemma ng_1 (h : 0 < s) (A k) : BI (fun x => (x k - A k) * ng s A x) :=
  ng_p h A (by fun_prop) fun x => by have := co_le x A k; rw [abs_le]; /-> this : (x.ofLp k - A.ofLp k) ^ 2 ≤ ‖x - A‖ ^ 2  ⊢ -(1 + ‖x - A‖ ^ 2) ≤ x.ofLp k - A.ofLp k ∧ x.ofLp k - A.ofLp k ≤ 1 + ‖x - A‖ ^ 2 -/ constructor <;> nlinarith
lemma ng_2 (h : 0 < s) (A k) : BI (fun x => (x k - A k)^2 * ng s A x) :=
  ng_p h A (by fun_prop) fun x => by have := co_le x A k; rw [abs_sq]; /-> this : (x.ofLp k - A.ofLp k) ^ 2 ≤ ‖x - A‖ ^ 2  ⊢ (x.ofLp k - A.ofLp k) ^ 2 ≤ 1 + ‖x - A‖ ^ 2 -/ linarith
def Ph (d v : ℝ) : ℝ := ∫ u in (0:ℝ)..v, exp (-d*u^2)
lemma Ph_d (d v) : HasDerivAt (Ph d) (exp (-d*v^2)) v :=
  (Continuous.integral_hasStrictDerivAt (f := fun u => exp (-d*u^2)) (by fun_prop) 0 v).hasDerivAt
def cb (s d : ℝ) : ℝ := 2/√π * Ph d (√s)⁻¹
lemma cb_d (h : 0 < s) (d) : HasDerivAt (fun s => cb s d) (-π * kk s d) s := by
  refine (((Ph_d d _).comp s ((hasDerivAt_sqrt h.ne').inv (by positivity))).const_mul (2/√π)).congr_deriv ?_
  --> ⊢ 2 / √π * (rexp (-d * (fun x => √x)⁻¹ s ^ 2) * (-(1 / (2 * √s)) / √s ^ 2)) = -π * kk s d
  simp only [Pi.inv_apply, inv_pow, sq_sqrt h.le, kk, ← div_eq_mul_inv]; /-> ⊢ 2 / √π * (rexp (-d / s) * (-(1 / (2 * √s)) / s)) = -π * (rexp (-d / s) / (s * √s * (π * √π))) -/ field_simp
lemma cb_lim (s d) : Tendsto (fun t => cb (s+t) d) atTop (𝓝 0) := by
  have := (((Ph_d d 0).continuousAt.tendsto.comp (tendsto_inv_atTop_zero.comp tendsto_sqrt_atTop)).const_mul (2/√π)).comp (tendsto_atTop_add_const_left _ s tendsto_id)
  --> this : Tendsto ((fun x => 2 / √π * (Ph d ∘ (fun r => r⁻¹) ∘ fun x => √x) x) ∘ fun x => s + id x) atTop (𝓝 (2 / √π * Ph d 0))
  rwa [show Ph d 0 = 0 by simp [Ph], mul_zero] at this
lemma kk_d (h : 0 < s) (d) : HasDerivAt (fun s => kk s d) (kk s d * (d/s^2 - 3/(2*s))) s := by
  refine (((hasDerivAt_const s (-d)).fun_div (hasDerivAt_id' s) h.ne').exp.fun_div (((hasDerivAt_id' s).fun_mul (hasDerivAt_sqrt h.ne')).mul_const (π*√π)) (by positivity)).congr_deriv ?_
  --> ⊢ (rexp (-d / s) * ((0 * s - -d * 1) / s ^ 2) * (s * √s * (π * √π)) - rexp (-d / s) * ((1 * √s + s * (1 / (2 * √s))) * (π * √π))) / (s * √s * (π * √π)) ^ 2 = kk s d * (d / s ^ 2 - 3 / (2 * s))
  obtain ⟨r, hr, rfl⟩ : ∃ r, 0 < r ∧ s = r^2 := ⟨√s, by positivity, (sq_sqrt h.le).symm⟩
  --> ⊢ (rexp (-d / r ^ 2) * ((0 * r ^ 2 - -d * 1) / (r ^ 2) ^ 2) * (r ^ 2 * √(r ^ 2) * (π * √π)) - rexp (-d / r ^ 2) * ((1 * √(r ^ 2) + r ^ 2 * (1 / (2 * √(r ^ 2)))) * (π * √π))) / (r ^ 2 * √(r ^ 2) * (π * √π)) ^ 2 = kk (r ^ 2) d * (d / (r ^ 2) ^ 2 - 3 / (2 * r ^ 2))
  simp only [kk, sqrt_sq hr.le]; field_simp; /-> ⊢ (r ^ 2 * 0 - -d) * 2 - r ^ 2 * (2 + 1) = d * 2 - r ^ 2 * 3 -/ ring
lemma inv_rep {r : ℝ} (h : 0 ≤ r) : ∫ c in Set.Ioi 0, π * kk c (r^2) = 1/r := by
  rw [← integral_comp_rpow_Ioi _ (p := -2) (by norm_num), setIntegral_congr_fun measurableSet_Ioi (g := fun t => 2/√π * exp (-r^2*t^2)),
    integral_const_mul, integral_gaussian_Ioi, sqrt_div pi_pos.le, sqrt_sq h]
  --> ⊢ 2 / √π * (√π / r / 2) = 1 / r
  · field_simp
  --> ⊢ Set.EqOn (fun x => (|(-2)| * x ^ (-2 - 1)) • (π * kk (x ^ (-2)) (r ^ 2))) (fun t => 2 / √π * rexp (-r ^ 2 * t ^ 2)) (Set.Ioi 0)
  · intro t (ht : 0 < t)
    --> t : ℝ;  ht : 0 < t
    --> ⊢ (fun x => (|(-2)| * x ^ (-2 - 1)) • (π * kk (x ^ (-2)) (r ^ 2))) t = (fun t => 2 / √π * rexp (-r ^ 2 * t ^ 2)) t
    norm_num [kk, zpow_ofNat, sqrt_sq ht.le]; /-> ⊢ 2 * (t ^ 3)⁻¹ * (π * (rexp (-(r ^ 2 * t ^ 2)) / ((t ^ 2)⁻¹ * t⁻¹ * (π * √π)))) = 2 / √π * rexp (-(r ^ 2 * t ^ 2)) -/ field_simp
lemma coul {α} [MeasureSpace α] [SigmaFinite (volume : Measure α)] {F : α → ℝ} {r : α → Space} {d} (h : 0 < s) (m : Measurable F) (mr : Measurable r) (p : ∀ x, 0 ≤ F x)
    (H : ∀ c, 0 < c → HI (fun x => F x * kk c (‖r x‖^2)) (kk (s+c) d)) : HI (fun x => 1/‖r x‖ * F x) (cb s d) := by
  have D : ∀ c ∈ Set.Ici (0:ℝ), HasDerivAt (fun c => -cb (s+c) d) (π * kk (s+c) d) c := fun c (k : 0 ≤ c) =>
    ((cb_d (by positivity) d).comp_const_add s c).fun_neg.congr_deriv (by ring)
  have P : ∀ c ∈ Set.Ioi (0:ℝ), 0 ≤ π * kk (s+c) d := fun c (k : 0 < c) => by unfold kk; /-> c : ℝ;  k : 0 < c  ⊢ 0 ≤ π * (rexp (-d / (s + c)) / ((s + c) * √(s + c) * (π * √π))) -/ positivity
  have K (c) (k : 0 < c) : HI (fun x => π * kk c (‖r x‖^2) * F x) (π * kk (s+c) d) := ((H c k).cm π).of (fun x => by ring) rfl
  have I : Integrable (fun z : ℝ × α => π * kk z.1 (‖r z.2‖^2) * F z.2) ((volume.restrict (Set.Ioi 0)).prod volume) := by
    refine (integrable_prod_iff (Measurable.aestronglyMeasurable (by unfold kk; fun_prop))).2 ⟨ae_restrict_of_forall_mem measurableSet_Ioi fun c k => (K c k).1, ?_⟩
    --> ⊢ Integrable (fun x => ∫ (y : α), ‖π * kk (x, y).1 (‖r (x, y).2‖ ^ 2) * F (x, y).2‖) (volume.restrict (Set.Ioi 0))
    refine (integrableOn_Ioi_deriv_of_nonneg' D P (cb_lim s d).neg).congr_fun (fun c (k : 0 < c) => ?_) measurableSet_Ioi
    --> c : ℝ;  k : 0 < c
    --> ⊢ (fun x => π * kk (s + x) d) c = ∫ (y : α), ‖π * kk (c, y).1 (‖r (c, y).2‖ ^ 2) * F (c, y).2‖
    refine ((K c k).of (fun x => norm_of_nonneg ?_) rfl).2.symm
    --> x : α  ⊢ 0 ≤ π * kk c (‖r x‖ ^ 2) * F x
    have := p x; unfold kk; /-> this : 0 ≤ F x  ⊢ 0 ≤ π * (rexp (-‖r x‖ ^ 2 / c) / (c * √c * (π * √π))) * F x -/ positivity
  have a := I.integral_prod_right
  --> a : Integrable (fun y => ∫ (x : ℝ) in Set.Ioi 0, π * kk (x, y).1 (‖r (x, y).2‖ ^ 2) * F (x, y).2) volume
  have b := (integral_prod_symm _ I).symm.trans (integral_prod _ I)
  --> b : ∫ (y : α), ∫ (x : ℝ) in Set.Ioi 0, π * kk (x, y).1 (‖r (x, y).2‖ ^ 2) * F (x, y).2 = ∫ (x : ℝ) in Set.Ioi 0, ∫ (y : α), π * kk (x, y).1 (‖r (x, y).2‖ ^ 2) * F (x, y).2
  simp only [integral_mul_const, inv_rep (norm_nonneg _)] at a b
  --> a : Integrable (fun y => 1 / ‖r y‖ * F y) volume
  --> b : ∫ (y : α), 1 / ‖r y‖ * F y = ∫ (x : ℝ) in Set.Ioi 0, ∫ (y : α), π * kk x (‖r y‖ ^ 2) * F y
  refine ⟨a, ?_⟩
  --> ⊢ ∫ (x : α), (fun x => 1 / ‖r x‖ * F x) x = cb s d
  rw [b, setIntegral_congr_fun measurableSet_Ioi fun c k => (K c k).2, integral_Ioi_of_hasDerivAt_of_nonneg' D P (cb_lim s d).neg]; /-> ⊢ -0 - -cb (s + 0) d = cb s d -/ simp
lemma ng_nuc (h : 0 < s) (A B) : HI (fun x => 1/‖x-B‖ * ng s A x) (cb s (‖A-B‖^2)) :=
  coul h (ng_bi h A).1.1 (by fun_prop) (fun _ => (kk_pos h _).le) fun c k => ng_ov h k A B
lemma kk_bd (h : 0 < s) : Bd (fun z : Space × Space => kk s (‖z.1-z.2‖^2)) := by
  simpa [ng] using (ng_bi h 0).1.comp (h := fun z : Space × Space => z.1-z.2) (by fun_prop)
lemma ng_ee (h : 0 < s) (k : 0 < t) {c} (l : 0 < c) (A B) : HI (fun z : Space × Space => ng s A z.1 * ng t B z.2 * kk c (‖z.1-z.2‖^2)) (kk (s+t+c) (‖A-B‖^2)) := by
  have I := (((ng_bi h A).prod (ng_bi k B)).bd (kk_bd l)).hi
  --> I : HI (fun x => ng s A x.1 * ng t B x.2 * kk c (‖x.1 - x.2‖ ^ 2)) (∫ (x : Space × Space), ng s A x.1 * ng t B x.2 * kk c (‖x.1 - x.2‖ ^ 2))
  refine ⟨I.1, ?_⟩
  --> ⊢ ∫ (x : Space × Space), … x = kk (s + t + c) (‖A - B‖ ^ 2)
  rw [add_right_comm]
  --> ⊢ … = kk (s + c + t) (‖A - B‖ ^ 2)
  refine I.right.eq (ng_ov (add_pos h l) k A B) fun y => ?_
  --> y : Space
  --> ⊢ ∫ (y_1 : Space), ng s A (y_1, y).1 * ng t B (y_1, y).2 * kk c (‖(y_1, y).1 - (y_1, y).2‖ ^ 2) = ng (s + c) A y * ng t B y
  exact (((ng_ov h l A y).cm (ng t B y)).of (fun x => by simp only [ng]; ring) (by simp only [ng, norm_sub_rev]; ring)).2
lemma ng_eri (h : 0 < s) (k : 0 < t) (A B) : HI (fun z : Space × Space => 1/‖z.1-z.2‖ * (ng s A z.1 * ng t B z.2)) (cb (s+t) (‖A-B‖^2)) :=
  coul (add_pos h k) ((ng_bi h A).prod (ng_bi k B)).1.1 (by fun_prop) (fun _ => (mul_pos (kk_pos h _) (kk_pos k _)).le) fun c l => ng_ee h k l A B
lemma inv_split : ∃ u v : Space → ℝ, Integrable u ∧ Bd v ∧ ∀ x, 1/‖x‖ = u x + v x := by
  refine ⟨fun x => 1/‖x‖ * (exp (-‖x‖^2)), fun x => (1-exp (-‖x‖^2))/‖x‖, ?_, ⟨by fun_prop, 1, fun x => ?_⟩, fun x => by ring⟩
  --> ⊢ Integrable (fun x => 1 / ‖x‖ * rexp (-‖x‖ ^ 2)) volume
  · refine (((ng_nuc one_pos 0 0).cm (π*√π)).of (fun x => ?_) rfl).1
    --> x : Space  ⊢ 1 / ‖x‖ * rexp (-‖x‖ ^ 2) = π * √π * (1 / ‖x - 0‖ * ng 1 0 x)
    simp [ng, kk]; /-> ⊢ ‖x‖⁻¹ * rexp (-‖x‖ ^ 2) = π * √π * (‖x‖⁻¹ * (rexp (-‖x‖ ^ 2) / (π * √π))) -/ field_simp
  --> x : Space  ⊢ |(fun x => (1 - rexp (-‖x‖ ^ 2)) / ‖x‖) x| ≤ 1
  · have a := norm_nonneg x
    --> a : 0 ≤ ‖x‖
    have b : exp (-‖x‖^2) ≤ 1 := by simp
    rw [abs_of_nonneg (div_nonneg (by linarith) a)]
    --> ⊢ (1 - rexp (-‖x‖ ^ 2)) / ‖x‖ ≤ 1
    refine div_le_one_of_le₀ ?_ a
    --> ⊢ 1 - rexp (-‖x‖ ^ 2) ≤ ‖x‖
    rcases le_total ‖x‖ 1 with h | h <;> nlinarith [exp_pos (-‖x‖^2), add_one_le_exp (-‖x‖^2)]
lemma BI.nuc {f : Space → ℝ} (h : BI f) (A) : Integrable (fun x => 1/‖x-A‖ * f x) := by
  obtain ⟨u, v, a, b, c⟩ := inv_split
  --> u v : Space → ℝ;  a : Integrable u volume;  b : Bd v;  c : ∀ (x : Space), 1 / ‖x‖ = u x + v x
  simp only [c, add_mul]
  --> ⊢ Integrable (fun x => u (x - A) * f x + v (x - A) * f x) volume
  exact (h.1.intr (a.comp_sub_right A)).add ((b.comp (by fun_prop)).int h.2)
lemma BI.eri {f g : Space → ℝ} (h : BI f) (k : BI g) : Integrable (fun z : Space × Space => 1/‖z.1-z.2‖ * (f z.1 * g z.2)) := by
  obtain ⟨u, v, a, b, c⟩ := inv_split
  --> u v : Space → ℝ;  a : Integrable u volume;  b : Bd v;  c : ∀ (x : Space), 1 / ‖x‖ = u x + v x
  have : Integrable (fun z : Space × Space => g z.2 * u (z.1-z.2)) := k.2.convolution_integrand (ContinuousLinearMap.mul ℝ ℝ) a
  exact (((_root_.hi ((h.1.comp measurable_fst).int this)).add ((b.comp (h := fun z : Space × Space => z.1-z.2) (by fun_prop)).bi (h.prod k)).hi).of (fun z => by rw [c]; ring) rfl).1

abbrev ev (k : Fin 3) : Space := EuclideanSpace.single k 1
def pd (k : Fin 3) (f : Space → ℝ) (x : Space) : ℝ := fderiv ℝ f x (ev k)
def HD (k : Fin 3) (f g : Space → ℝ) := ∀ x, HasDerivAt (fun t : ℝ => f (x + t • ev k)) (g x) 0
variable {k : Fin 3} {f g f' g' : Space → ℝ}
lemma hd (h : Differentiable ℝ f) (k) : HD k f (pd k f) := fun x => (h x).hasFDerivAt.hasLineDerivAt _
lemma HD.pd (a : HD k f g) (h : Differentiable ℝ f) : pd k f = g := funext fun x => (hd h k x).unique (a x)
lemma HD.of (a : HD k f g) (h : ∀ x, g' x = g x) : HD k f g' := by rwa [funext h]
lemma HD.mul (a : HD k f f') (b : HD k g g') : HD k (fun x => f x * g x) (fun x => f' x * g x + f x * g' x) :=
  fun x => ((a x).fun_mul (b x)).congr_deriv (by simp)
lemma HD.div (a : HD k f f') (b : HD k g g') (h : ∀ x, g x ≠ 0) : HD k (fun x => f x / g x) (fun x => (f' x * g x - f x * g' x)/g x^2) :=
  fun x => ((a x).fun_div (b x) (h _)).congr_deriv (by simp)
lemma HD.ac (a : HD k f f') (c) : HD k (fun x => f x + c) f' := fun x => (a x).add_const c
lemma HD.sq (a : HD k f f') : HD k (fun x => f x^2) (fun x => 2 * f x * f' x) := fun x => ((a x).fun_pow 2).congr_deriv (by simp)
lemma hd_co (k j) (A : Space) : HD k (fun x => x j - A j) (fun _ => if j = k then 1 else 0) := fun x => by
  --> ⊢ HasDerivAt (fun t => (fun x => x.ofLp j - A.ofLp j) (x + t • ev k)) ((fun x => if j = k then 1 else 0) x) 0
  by_cases h : j = k <;> simp [h, hasDerivAt_id', hasDerivAt_const]
  --> h : j = k  ⊢ HasDerivAt (HAdd.hAdd (x.ofLp k)) 1 0
  exact (hasDerivAt_id _).const_add _
lemma hd_c (k) (A : Space) : HD k (fun x => x k - A k) (fun _ => 1) := by simpa using hd_co k k A
lemma hd_r (k) (A : Space) : HD k (fun x => ‖x-A‖^2) (fun x => 2*(x k - A k)) := fun x => by
  simp only [nsq]
  exact (HasDerivAt.fun_sum fun j _ => (hd_co k j A).sq x).congr_deriv (by simp)
lemma hd_ng (k s A) : HD k (ng s A) (fun x => -2/s * ((x k - A k) * ng s A x)) := fun x =>
  (((hd_r k A x).fun_neg.div_const s).exp.div_const _).congr_deriv (by simp [ng, kk]; /-> ⊢ rexp (-‖x - A‖ ^ 2 / s) * (-(2 * (x.ofLp k - A.ofLp k)) / s) / (s * √s * (π * √π)) = -2 / s * ((x.ofLp k - A.ofLp k) * (rexp (-‖x - A‖ ^ 2 / s) / (s * √s * (π * √π)))) -/ ring)
lemma HD.zero (a : HD k f g) (i : Integrable f) (j : Integrable g) : HI g 0 := by
  have := integral_bilinear_hasLineDerivAt_right_eq_neg_left_of_integrable (μ := volume) (B := ContinuousLinearMap.mul ℝ ℝ) (f := fun _ : Space => (1:ℝ)) (f' := fun _ => 0) (g := f) (g' := g) (v := ev k)
    (by simp) (by simpa) (by simpa) (fun x _ => hasDerivAt_const _ _) (fun x _ => a x)
  --> this : ∫ (x : Space), ((ContinuousLinearMap.mul ℝ ℝ) 1) (g x) = -∫ (x : Space), ((ContinuousLinearMap.mul ℝ ℝ) 0) (f x)
  exact ⟨j, by simpa using this⟩
def Sm (f : Space → ℝ) := ContDiff ℝ (⊤:ℕ∞) f ∧ BI f ∧ ∀ k, BI (pd k f)
lemma Sm.hd (h : Sm f) (k) : HD k f (pd k f) := _root_.hd (h.1.differentiable (by simp)) k
lemma Sm.mk {g : Fin 3 → Space → ℝ} (a : ContDiff ℝ (⊤:ℕ∞) f) (b : BI f) (c : ∀ k, HD k f (g k)) (d : ∀ k, BI (g k)) : Sm f :=
  ⟨a, b, fun k => by rw [(c k).pd (a.differentiable (by simp))]; /-> ⊢ BI (g k) -/ exact d k⟩
lemma Sm.cs (a : ContDiff ℝ (⊤:ℕ∞) f) (b : HasCompactSupport f) : Sm f :=
  ⟨a, .cs a.continuous b, fun k => .cs ((a.continuous_fderiv (by simp)).clm_apply continuous_const) (b.fderiv_apply ℝ _)⟩
lemma ng_sm (h : 0 < s) (A) : Sm (ng s A) :=
  .mk ((((contDiff_id.sub contDiff_const).norm_sq ℝ).neg.div_const s).exp.div_const _) (ng_bi h A) (fun k => hd_ng k s A) fun k => (ng_1 h A k).cm _
end
def Ob : NonUnitalSubalgebra ℝ (Space → ℝ) where
  carrier := {f | Sm f}
  zero_mem' := Sm.cs contDiff_const HasCompactSupport.zero
  add_mem' {f g} a b := Sm.mk (a.1.add b.1) (a.2.1.add b.2.1) (fun k x => (Sm.hd a k x).add (Sm.hd b k x)) fun k => (a.2.2 k).add (b.2.2 k)
  mul_mem' {f g} a b := Sm.mk (a.1.mul b.1) (a.2.1.mul b.2.1) (fun k => (Sm.hd a k).mul (Sm.hd b k)) fun k => ((a.2.2 k).mul b.2.1).add (a.2.1.mul (b.2.2 k))
  smul_mem' c f a := Sm.mk (contDiff_const.mul a.1) (a.2.1.cm c) (fun k x => (Sm.hd a k x).const_mul c) fun k => (a.2.2 k).cm c
def O : Type := Ob
instance : NonUnitalCommRing O := inferInstanceAs (NonUnitalCommRing Ob)
instance : Module ℝ O := inferInstanceAs (Module ℝ Ob)
instance : IsScalarTower ℝ O O := inferInstanceAs (IsScalarTower ℝ Ob Ob)
instance : SMulCommClass ℝ O O := inferInstanceAs (SMulCommClass ℝ Ob Ob)
def O.f (f : O) : Space → ℝ := Subtype.val f
instance : CoeFun O (fun _ => Space → ℝ) := ⟨O.f⟩
def O.mk (f) (h : Sm f) : O := ⟨f, h⟩
lemma O.sm (f : O) : Sm f := Subtype.prop f
lemma O.bi (f : O) : BI f.f := f.sm.2.1
lemma O.bd (f : O) : Bd f.f := f.bi.1
lemma O.pi (f : O) (k) : BI (pd k f) := f.sm.2.2 k
lemma O.df (f : O) : Differentiable ℝ f.f := f.sm.1.differentiable (by simp)
@[ext] lemma O.ext {f g : O} (h : ∀ x, f x = g x) : f = g := Subtype.ext (funext h)
@[simp] lemma O.mk_ (f h) : (O.mk f h).f = f := rfl
@[simp] lemma O.add_ (f g : O) (x) : (f+g) x = f x + g x := rfl
@[simp] lemma O.sub_ (f g : O) (x) : (f-g) x = f x - g x := rfl
@[simp] lemma O.mul_ (f g : O) (x) : (f*g) x = f x * g x := rfl
@[simp] lemma O.smul_ (c : ℝ) (g : O) (x) : (c • g) x = c * g x := rfl
@[simp] lemma O.zero_ (x) : (0:O) x = 0 := rfl
@[simp] lemma O.sum_ {ι} (s : Finset ι) (f : ι → O) (x) : (∑ i ∈ s, f i) x = ∑ i ∈ s, f i x :=
  map_sum (⟨⟨fun f : O => f x, rfl⟩, fun _ _ => rfl⟩ : O →+ ℝ) f s
def Wt (w : Space → ℝ) (h : ∀ f : O, Integrable fun x => w x * f x) : O →ₗ[ℝ] ℝ where
  toFun f := ∫ x, w x * f x
  map_add' f g := (((hi (h f)).add (hi (h g))).of (fun x => by simp; ring) rfl).2
  map_smul' c f := (((hi (h f)).cm c).of (fun x => by simp; ring) rfl).2
def It := Wt (fun _ => 1) fun f => f.bi.2.const_mul 1
def Nu (A : Space) := Wt (fun x => 1/‖x-A‖) fun f => f.bi.nuc A
lemma It_hi (f : O) : HI f.f (It f) := (f.bi.cm 1).hi.of (by simp) rfl
lemma Nu_hi (A) (f : O) : HI (fun x => 1/‖x-A‖ * f x) (Nu A f) := hi (f.bi.nuc A)
abbrev BF (E : Type) [AddCommGroup E] [Module ℝ E] := E →ₗ[ℝ] E →ₗ[ℝ] ℝ
def mkB {E : Type} [AddCommGroup E] [Module ℝ E] {α} [MeasureSpace α] (F : E → E → α → ℝ) (h : ∀ f g, Integrable (F f g))
  (l : ∀ (c : ℝ) f g u x, F (f+g) u x = F f u x + F g u x ∧ F (c • f) u x = c * F f u x ∧ F u (f+g) x = F u f x + F u g x ∧ F u (c • f) x = c * F u f x) : BF E :=
  LinearMap.mk₂ ℝ (fun f g => ∫ x, F f g x)
    (fun f g u => (((hi (h _ _)).add (hi (h _ _))).of (fun x => (l 0 f g u x).1) rfl).2)
    (fun c f u => (((hi (h _ _)).cm c).of (fun x => (l c f f u x).2.1) rfl).2)
    (fun u f g => (((hi (h _ _)).add (hi (h _ _))).of (fun x => (l 0 f g u x).2.2.1) rfl).2)
    (fun c u f => (((hi (h _ _)).cm c).of (fun x => (l c f f u x).2.2.2) rfl).2)
def Sv : BF O := (LinearMap.mul ℝ O).compr₂ It
lemma Sv_eq (f g) : Sv f g = It (f*g) := rfl
lemma Sv_hi (f g : O) : HI (fun x => f x * g x) (Sv f g) := It_hi (f*g)
lemma Sv_c (f g) : Sv f g = Sv g f := by simp [Sv_eq, mul_comm]
lemma Sv_p (f) : 0 ≤ Sv f f := HI.zero.le (Sv_hi f f) fun _ => mul_self_nonneg _
lemma pd_add (f g : O) (k) : pd k (f+g).f = fun x => pd k f x + pd k g x := HD.pd (fun x => (f.sm.hd k x).add (g.sm.hd k x)) (O.df _)
lemma pd_smul (c : ℝ) (f : O) (k) : pd k (c • f).f = fun x => c * pd k f x := HD.pd (fun x => (f.sm.hd k x).const_mul c) (O.df _)
def Tv : BF O := mkB (fun f g x => ∑ k, pd k f x * pd k g x) (fun f g => (BI.sum _ fun k => (f.pi k).mul (g.pi k)).2) (by
  --> ⊢ ∀ (c : ℝ) (f g u : O) (x : Space), ∑ k, pd k (f + g).f x * pd k u.f x = ∑ k, pd k f.f x * pd k u.f x + ∑ k, pd k g.f x * pd k u.f x ∧ ∑ k, pd k (c • f).f x * pd k u.f x = c * ∑ k, pd k f.f x * pd k u.f x ∧ ∑ k, pd k u.f x * pd k (f + g).f x = ∑ k, pd k u.f x * pd k f.f x + ∑ k, pd k u.f x * pd k g.f x ∧ ∑ k, pd k u.f x * pd k (c • f).f x = c * ∑ k, pd k u.f x * pd k f.f x
  intros; simp only [pd_add, pd_smul, Fin.sum_univ_three]; /-> c✝ : ℝ;  f✝ g✝ u✝ : O;  x✝ : Space  ⊢ (long) -/ refine ⟨?_, ?_, ?_, ?_⟩ <;> ring)
lemma Tv_hi (f g : O) : HI (fun x => ∑ k, pd k f x * pd k g x) (Tv f g) := (BI.sum _ fun k => (f.pi k).mul (g.pi k)).hi
lemma Tv_c (f g) : Tv f g = Tv g f := (Tv_hi f g).eq (Tv_hi g f) (by simp [mul_comm])
lemma Tv_p (f) : 0 ≤ Tv f f := HI.zero.le (Tv_hi f f) fun _ => sum_nonneg fun _ _ => mul_self_nonneg _
def W2 (w : Space × Space → ℝ) (h : ∀ f g : O, Integrable fun z => w z * (f z.1 * g z.2)) : BF O :=
  mkB (fun f g z => w z * (f z.1 * g z.2)) h (by intros; simp only [O.add_, O.smul_]; refine ⟨?_, ?_, ?_, ?_⟩ <;> ring)
lemma W2_hi (w h) (f g : O) : HI (fun z => w z * (f z.1 * g z.2)) (W2 w h f g) := hi (h f g)
def Cv := W2 (fun z => 1/‖z.1-z.2‖) fun f g => f.bi.eri g.bi
lemma W2_c (w h) (s : ∀ x y, w (x,y) = w (y,x)) (f g) : W2 w h f g = W2 w h g f := by
  refine (integral_prod_swap (μ := volume) (ν := volume) _).symm.trans (integral_congr_ae (ae_of_all _ fun ⟨x,y⟩ => ?_))
  --> x✝ : Space × Space;  x y : Space
  --> ⊢ (fun z => (fun f g z => w z * (f.f z.1 * g.f z.2)) f g z.swap) (x, y) = (fun f g z => w z * (f.f z.1 * g.f z.2)) g f (x, y)
  simp [s x y, mul_comm]
lemma Cv_c (f g) : Cv f g = Cv g f := W2_c _ _ (by simp [norm_sub_rev]) f g
def Ga (s : ℝ) (A : Space) : O := if h : 0 < s then .mk _ (ng_sm h A) else 0
lemma Ga_ {s} (h : 0 < s) (A) : (Ga s A).f = ng s A := by simp [Ga, h]
end
noncomputable section
open MeasureTheory Finset Real Filter Topology
variable {s t : ℝ}
lemma Ga_mul (h : 0 < s) (k : 0 < t) (A B) : Ga s A * Ga t B = kk (s+t) (‖A-B‖^2) • Ga (s*t/(s+t)) (mid s t A B) := by
  ext x; /-> x : Space  ⊢ (Ga s A * Ga t B).f x = (kk (s + t) (‖A - B‖ ^ 2) • Ga (s * t / (s + t)) (mid s t A B)).f x -/ simp [Ga_ h, Ga_ k, Ga_ (show 0 < s*t/(s+t) by positivity), ng_mul h k]
lemma Ga_S (h : 0 < s) (k : 0 < t) (A B) : Sv (Ga s A) (Ga t B) = kk (s+t) (‖A-B‖^2) := (Sv_hi _ _).eq (ng_ov h k A B) (by simp [Ga_, h, k])
lemma Ga_N (h : 0 < s) (A B) : Nu B (Ga s A) = cb s (‖A-B‖^2) := (Nu_hi _ _).eq (ng_nuc h A B) (by simp [Ga_, h])
lemma Ga_C (h : 0 < s) (k : 0 < t) (A B) : Cv (Ga s A) (Ga t B) = cb (s+t) (‖A-B‖^2) := (W2_hi _ _ _ _).eq (ng_eri h k A B) (by simp [Ga_, h, k])
lemma heat (q : O) (h : 0 < s) (A) : HasDerivAt (fun s => Sv q (Ga s A)) (-Tv q (Ga s A)/4) s := by
  have e : HI (fun x => q x * (kk s (‖x-A‖^2) * (‖x-A‖^2/s^2 - 3/(2*s)))) (-Tv q (Ga s A)/4) := by
    have z (k) := (((q.sm.hd k).mul ((hd_c k A).mul (hd_ng k s A))).of (fun x => by ring)).zero (q.bi.mul (ng_1 h A k)).2
      (((q.pi k).mul (ng_1 h A k)).add (q.bi.mul ((ng_bi h A).sub ((ng_2 h A k).cm (2/s))))).2
    --> z : ∀ (k : Fin 3), HI (fun x => pd k q.f x * ((x.ofLp k - A.ofLp k) * ng s A x) + q.f x * (ng s A x - 2 / s * ((x.ofLp k - A.ofLp k) ^ 2 * ng s A x))) 0
    refine (((HI.sum univ fun k _ => z k).cm (-1/(2*s))).sub ((Tv_hi q (Ga s A)).cm (1/4))).of (fun x => ?_) (by simp; /-> ⊢ -(Tv q) (Ga s A) / 4 = -(4⁻¹ * (Tv q) (Ga s A)) -/ ring)
    --> x : Space
    --> ⊢ … = -1 / (2 * s) * ∑ i, (pd i q.f x * ((x.ofLp i - A.ofLp i) * ng s A x) + q.f x * (ng s A x - 2 / s * ((x.ofLp i - A.ofLp i) ^ 2 * ng s A x))) - 1 / 4 * ∑ k, pd k q.f x * pd k (Ga s A).f x
    simp only [Ga_ h, fun k => (hd_ng k s A).pd ((ng_sm h A).1.differentiable (by simp))]
    --> ⊢ … = -1 / (2 * s) * ∑ x_1, (pd x_1 q.f x * ((x.ofLp x_1 - A.ofLp x_1) * ng s A x) + q.f x * (ng s A x - 2 / s * ((x.ofLp x_1 - A.ofLp x_1) ^ 2 * ng s A x))) - 1 / 4 * ∑ x_1, pd x_1 q.f x * (-2 / s * ((x.ofLp x_1 - A.ofLp x_1) * ng s A x))
    simp only [ng, nsq, Fin.sum_univ_three]; ring
  rw [← e.2]
  --> ⊢ HasDerivAt (fun s => (Sv q) (Ga s A)) (∫ (x : Space), (fun x => q.f x * (kk s (‖x - A‖ ^ 2) * (‖x - A‖ ^ 2 / s ^ 2 - 3 / (2 * s)))) x) s
  have := q.bd.1
  --> this : Measurable q.f
  have u : 0 < s/2 := by positivity
  have := (hasDerivAt_integral_of_dominated_loc_of_deriv_le (μ := volume) (F := fun s x => q x * kk s (‖x-A‖^2))
    (F' := fun s x => q x * (kk s (‖x-A‖^2) * (‖x-A‖^2/s^2 - 3/(2*s)))) (bound := fun x => |q x| * (3 / (s/2*(s/2*√(s/2)*(π*√π))))) (Ioi_mem_nhds (half_lt_self h))
    (.of_forall fun s => Measurable.aestronglyMeasurable (by unfold kk; fun_prop)) (q.bi.mul (ng_bi h A)).2 e.1.1
    (ae_of_all _ fun x t (ht : s/2 < t) => by
      --> x : Space;  t : ℝ;  ht : s / 2 < t
      --> ⊢ ‖q.f x * (kk t (‖x - A‖ ^ 2) * (‖x - A‖ ^ 2 / t ^ 2 - 3 / (2 * t)))‖ ≤ |q.f x| * (3 / (s / 2 * (s / 2 * √(s / 2) * (π * √π))))
      have p := u.trans ht
      --> p : 0 < t
      rw [Real.norm_eq_abs, abs_mul]; gcongr
      --> ⊢ |kk t (‖x - A‖ ^ 2) * (‖x - A‖ ^ 2 / t ^ 2 - 3 / (2 * t))| ≤ 3 / (s / 2 * (s / 2 * √(s / 2) * (π * √π)))
      have d0 := sq_nonneg ‖x-A‖
      --> d0 : 0 ≤ ‖x - A‖ ^ 2
      generalize ‖x-A‖^2 = d at *
      --> d : ℝ;  d0 : 0 ≤ d
      --> ⊢ |kk t d * (d / t ^ 2 - 3 / (2 * t))| ≤ 3 / (s / 2 * (s / 2 * √(s / 2) * (π * √π)))
      rw [show kk t d * (d/t^2-3/(2*t)) = (d/t*exp (-(d/t)) - 3/2*exp (-(d/t))) / (t*(t*√t*(π*√π))) by unfold kk; rw [neg_div]; ring, abs_div, abs_of_pos (a := t*_) (by positivity)]
      --> ⊢ |d / t * rexp (-(d / t)) - 3 / 2 * rexp (-(d / t))| / (t * (t * √t * (π * √π))) ≤ …
      gcongr
      --> ⊢ |d / t * rexp (-(d / t)) - 3 / 2 * rexp (-(d / t))| ≤ 3
      have a : 0 ≤ d/t := by positivity
      have b : exp (-(d/t)) ≤ 1 := by simpa
      rw [abs_le]; /-> ⊢ -3 ≤ d / t * rexp (-(d / t)) - 3 / 2 * rexp (-(d / t)) ∧ d / t * rexp (-(d / t)) - 3 / 2 * rexp (-(d / t)) ≤ 3 -/ constructor <;> nlinarith [dexp (d/t), exp_pos (-(d/t))])
    (q.bi.2.abs.mul_const _) (ae_of_all _ fun x t ht => (kk_d (u.trans ht) _).const_mul _)).2
  --> this : HasDerivAt (fun n => ∫ (a : Space), q.f a * kk n (‖a - A‖ ^ 2)) (∫ (a : Space), q.f a * (kk s (‖a - A‖ ^ 2) * (‖a - A‖ ^ 2 / s ^ 2 - 3 / (2 * s)))) s
  refine this.congr_of_eventuallyEq ?_
  --> ⊢ (fun s => (Sv q) (Ga s A)) =ᶠ[𝓝 s] fun n => ∫ (a : Space), q.f a * kk n (‖a - A‖ ^ 2)
  filter_upwards [Ioi_mem_nhds h] with t ht
  --> t : ℝ;  ht : t ∈ Set.Ioi 0  ⊢ (Sv q) (Ga t A) = ∫ (a : Space), q.f a * kk t (‖a - A‖ ^ 2)
  rw [← (Sv_hi _ _).2, Ga_ ht]; /-> ⊢ ∫ (x : Space), (fun x => q.f x * ng t A x) x = ∫ (a : Space), q.f a * kk t (‖a - A‖ ^ 2) -/ rfl
lemma Ga_T (h : 0 < s) (k : 0 < t) (A B) : Tv (Ga s A) (Ga t B) = -4 * (kk (s+t) (‖A-B‖^2) * (‖A-B‖^2/(s+t)^2 - 3/(2*(s+t)))) := by
  have := (heat (Ga s A) k B).unique (((kk_d (add_pos h k) (‖A-B‖^2)).comp_const_add s t).congr_of_eventuallyEq (by
    --> ⊢ (fun s_1 => (Sv (Ga s A)) (Ga s_1 B)) =ᶠ[𝓝 t] fun x => kk (s + x) (‖A - B‖ ^ 2)
    filter_upwards [Ioi_mem_nhds k] with t ht using Ga_S h ht A B))
  --> this : -(Tv (Ga s A)) (Ga t B) / 4 = kk (s + t) (‖A - B‖ ^ 2) * (‖A - B‖ ^ 2 / (s + t) ^ 2 - 3 / (2 * (s + t)))
  linarith
lemma Ga_lim (q : O) (A s) : Tendsto (fun t => Sv q (Ga (s+t) A)) atTop (𝓝 0) := by
  refine Tendsto.comp (g := fun t => Sv q (Ga t A)) ?_ (tendsto_atTop_add_const_left _ s tendsto_id)
  --> ⊢ Tendsto (fun t => (Sv q) (Ga t A)) atTop (𝓝 0)
  refine squeeze_zero_norm' (a := fun t => (∫ x, |q x|) / (t*√t*(π*√π))) ?_ (tendsto_const_nhds.div_atTop ((tendsto_id.atTop_mul_atTop₀ tendsto_sqrt_atTop).atTop_mul_const (by positivity)))
  --> ⊢ ∀ᶠ (n : ℝ) in atTop, ‖(Sv q) (Ga n A)‖ ≤ (∫ (x : Space), |q.f x|) / (n * √n * (π * √π))
  filter_upwards [eventually_gt_atTop 0] with t h
  --> t : ℝ;  h : 0 < t  ⊢ ‖(Sv q) (Ga t A)‖ ≤ (∫ (x : Space), |q.f x|) / (t * √t * (π * √π))
  rw [← (Sv_hi _ _).2, ← integral_div, Ga_ h]
  --> ⊢ ‖∫ (x : Space), (fun x => q.f x * ng t A x) x‖ ≤ ∫ (a : Space), |q.f a| / (t * √t * (π * √π))
  refine norm_integral_le_of_norm_le (q.bi.2.abs.div_const _) (ae_of_all _ fun x => ?_)
  --> x : Space  ⊢ ‖q.f x * ng t A x‖ ≤ |q.f x| / (t * √t * (π * √π))
  rw [Real.norm_eq_abs, abs_mul, ng, abs_of_pos (kk_pos h _), div_eq_mul_inv]; gcongr
  --> ⊢ kk t (‖x - A‖ ^ 2) ≤ (t * √t * (π * √π))⁻¹
  exact (kk_anti h (sq_nonneg _)).trans (by simp [kk])
lemma hilb {E : Type} [AddCommGroup E] [Module ℝ E] (B : BF E) (c : ∀ f g, B f g = B g f) (p : ∀ f, 0 ≤ B f f) :
    ∃ (H : Type) (_ : NormedAddCommGroup H) (_ : InnerProductSpace ℝ H) (_ : CompleteSpace H) (e : E → H), ∀ f g, inner ℝ (e f) (e g) = B f g := by
  letI k : PreInnerProductSpace.Core ℝ E := { inner := fun f g => B f g, conj_inner_symm := fun f g => c g f, re_inner_nonneg := p, add_left := by simp, smul_left := by simp }
  letI := InnerProductSpace.Core.toSeminormedAddCommGroup (𝕜 := ℝ) (F := E)
  letI := InnerProductSpace.ofCore k
  exact ⟨UniformSpace.Completion E, inferInstance, inferInstance, inferInstance, fun f => f, fun f g => UniformSpace.Completion.inner_coe f g⟩
lemma flow (q : O) (u : ℝ → O) (m K k l : ℝ → ℝ) (hm : ∀ t, 0 ≤ t → HasDerivAt m (Tv q (u t)) t) (hK : ∀ t, 0 ≤ t → HasDerivAt K (k t) t)
    (hk : ∀ t, 0 ≤ t → HasDerivAt k (l t) t) (hl : ∀ t, 0 ≤ t → ContinuousAt l t) (hu : ∀ s t, 0 ≤ s → 0 ≤ t → Tv (u s) (u t) = l (s+t))
    (m0 : Tendsto m atTop (𝓝 0)) (K0 : Tendsto K atTop (𝓝 0)) : -2 * m 0 ≤ Tv q q + K 0 := by
  obtain ⟨H, _, _, _, e, he⟩ := hilb Tv Tv_c Tv_p
  --> H : Type;  w✝² : NormedAddCommGroup H;  w✝¹ : InnerProductSpace ℝ H;  w✝ : CompleteSpace H;  e : O → H
  --> he : ∀ (f g : O), inner ℝ (e f) (e g) = (Tv f) g
  have c : Continuous fun t => e (u |t|) := by
    refine continuous_iff_continuousAt.2 fun t => tendsto_iff_norm_sub_tendsto_zero.2 ?_
    --> t : ℝ  ⊢ Tendsto (fun e_1 => ‖e (u |e_1|) - (fun t => e (u |t|)) t‖) (𝓝 t) (𝓝 0)
    have a (s : ℝ) : ‖e (u |s|) - e (u |t|)‖ = √(l (|s|+|s|) - 2*l (|s|+|t|) + l (|t|+|t|)) := by
      rw [norm_eq_sqrt_real_inner, real_inner_sub_sub_self]; /-> ⊢ √(inner ℝ (e (u |s|)) (e (u |s|)) - 2 * inner ℝ (e (u |s|)) (e (u |t|)) + inner ℝ (e (u |t|)) (e (u |t|))) = … -/ simp only [he, hu, abs_nonneg]
    have b : ContinuousOn l (Set.Ici 0) := fun t h => (hl t h).continuousWithinAt
    have b1 : Continuous fun s : ℝ => l (|s|+|s|) := b.comp_continuous (by fun_prop) fun s => Set.mem_Ici.2 (by positivity)
    have b2 : Continuous fun s : ℝ => l (|s|+|t|) := b.comp_continuous (by fun_prop) fun s => Set.mem_Ici.2 (by positivity)
    simp only [a]
    --> ⊢ Tendsto (fun e => √(l (|e| + |e|) - 2 * l (|e| + |t|) + l (|t| + |t|))) (𝓝 t) (𝓝 0)
    exact ((b1.sub (b2.const_mul 2)).add continuous_const).sqrt.tendsto' _ _ (sqrt_eq_zero'.2 (by simp; /-> ⊢ l (|t| + |t|) - 2 * l (|t| + |t|) + l (|t| + |t|) ≤ 0 -/ linarith))
  have key (L : ℝ) (h : 0 ≤ L) : 2*(m L - m 0) ≤ Tv q q + (K (L+L) - 2*K L + K 0) := by
    set v := ∫ t in (0:ℝ)..L, e (u |t|)
    have F (w : H) (F : ℝ → ℝ) (d : ∀ t, 0 ≤ t → HasDerivAt F (inner ℝ w (e (u t))) t) : inner ℝ w v = F L - F 0 := by
      refine ((innerSL ℝ w).intervalIntegral_comp_comm (c.intervalIntegrable 0 L)).symm.trans (intervalIntegral.integral_eq_sub_of_hasDerivAt (fun t k => ?_) (((innerSL ℝ w).continuous.comp c).intervalIntegrable _ _))
      --> hK : ∀ (t : ℝ), 0 ≤ t → HasDerivAt K (k✝ t) t;  hk : ∀ (t : ℝ), 0 ≤ t → HasDerivAt k✝ (l t) t;  t : ℝ
      --> k : t ∈ Set.uIcc 0 L  ⊢ HasDerivAt F (((innerSL ℝ) w) (e (u |t|))) t
      rw [Set.uIcc_of_le h] at k; rw [abs_of_nonneg k.1]; /-> k : t ∈ Set.Icc 0 L  ⊢ HasDerivAt F (((innerSL ℝ) w) (e (u t))) t -/ exact d t k.1
    have a := F (e q) m (by simpa only [he] using hm)
    --> a : inner ℝ (e q) v = m L - m 0
    have b := F v (fun t => K (t+L) - K t) fun t p => by
      --> t : ℝ;  p : 0 ≤ t  ⊢ HasDerivAt (fun t => K (t + L) - K t) (inner ℝ v (e (u t))) t
      rw [real_inner_comm, F _ (fun s => k (t+s)) fun s r => by rw [he, hu t s p r]; exact (hk _ (by positivity)).comp_const_add t s, add_zero]
      --> ⊢ HasDerivAt (fun t => K (t + L) - K t) (k (t + L) - k t) t
      exact ((hK _ (by positivity)).comp_add_const t L).sub (hK t p)
    --> b : inner ℝ v v = K (L + L) - K L - (K (0 + L) - K 0)
    have := real_inner_self_nonneg (x := e q - v)
    --> this : 0 ≤ inner ℝ (e q - v) (e q - v)
    rw [real_inner_sub_sub_self, a, b, he, zero_add] at this; /-> this : 0 ≤ (Tv q) q - 2 * (m L - m 0) + (K (L + L) - K L - (K L - K 0)) -/ linarith
  have := le_of_tendsto_of_tendsto ((m0.sub_const _).const_mul 2) ((((K0.comp (tendsto_id.atTop_add_atTop tendsto_id)).sub (K0.const_mul 2)).add_const _).const_add _) ((eventually_ge_atTop 0).mono key)
  --> this : 2 * (0 - m 0) ≤ (Tv q) q + (0 - 2 * 0 + K 0)
  linarith
lemma cmetric (q : O) (I : Finset ℕ) (s c : ℕ → ℝ) (A : ℕ → Space) (h : ∀ i, 0 < s i) :
    -2 * Sv q (∑ i ∈ I, c i • Ga (s i) (A i)) ≤ Tv q q + ∑ i ∈ I, ∑ j ∈ I, c i * c j / (4*π) * cb (s i + s j) (‖A i - A j‖^2) := by
  have p (i t) (k : 0 ≤ t) : 0 < s i + t := by linarith [h i]
  have r (i j t) (k : 0 ≤ t) : 0 < s i + s j + t := by linarith [h i, h j]
  have := flow q (fun t => ∑ i ∈ I, (-c i/4) • Ga (s i+t) (A i)) (fun t => ∑ i ∈ I, c i * Sv q (Ga (s i+t) (A i)))
    (fun t => ∑ i ∈ I, ∑ j ∈ I, c i * c j / (4*π) * cb (s i + s j+t) (‖A i - A j‖^2)) _ _
    (fun t k => by
      --> t : ℝ;  k : 0 ≤ t
      --> ⊢ HasDerivAt (fun t => ∑ i ∈ I, c i * (Sv q) (Ga (s i + t) (A i))) ((Tv q) (∑ i ∈ I, (-c i / 4) • Ga (s i + t) (A i))) t
      simp only [map_sum, map_smul, smul_eq_mul]
      --> ⊢ HasDerivAt … (∑ x ∈ I, -c x / 4 * (Tv q) (Ga (s x + t) (A x))) t
      exact .fun_sum fun i _ => (((heat q (p i t k) _).comp_const_add _ t).const_mul _).congr_deriv (by ring))
    (fun t k => .fun_sum fun i _ => .fun_sum fun j _ => ((cb_d (r i j t k) _).comp_const_add _ t).const_mul _)
    (fun t k => .fun_sum fun i _ => .fun_sum fun j _ => (((kk_d (r i j t k) _).comp_const_add _ t).const_mul _).const_mul _)
    (fun t k => tendsto_finset_sum _ fun i _ => tendsto_finset_sum _ fun j _ => by
      --> t : ℝ;  k : 0 ≤ t;  i : ℕ;  x✝¹ : i ∈ I;  j : ℕ;  x✝ : j ∈ I
      --> ⊢ Tendsto (fun t => c i * c j / (4 * π) * (-π * (kk (s i + s j + t) (‖A i - A j‖ ^ 2) * (‖A i - A j‖ ^ 2 / (s i + s j + t) ^ 2 - 3 / (2 * (s i + s j + t)))))) (𝓝 t) (𝓝 (c i * c j / (4 * π) * (-π * (kk (s i + s j + t) (‖A i - A j‖ ^ 2) * (‖A i - A j‖ ^ 2 / (s i + s j + t) ^ 2 - 3 / (2 * (s i + s j + t)))))))
      have := r i j t k
      --> this : 0 < s i + s j + t
      apply ContinuousAt.tendsto; unfold kk; /-> ⊢ ContinuousAt (fun t => c i * c j / (4 * π) * (-π * (rexp (-‖A i - A j‖ ^ 2 / (s i + s j + t)) / ((s i + s j + t) * √(s i + s j + t) * (π * √π)) * …))) t -/ fun_prop (disch := positivity))
    (fun a b k l => by
      --> a b : ℝ;  k : 0 ≤ a;  l : 0 ≤ b
      --> ⊢ (Tv (∑ i ∈ I, (-c i / 4) • Ga (s i + a) (A i))) (∑ i ∈ I, (-c i / 4) • Ga (s i + b) (A i)) = ∑ i ∈ I, ∑ i_1 ∈ I, c i * c i_1 / (4 * π) * (-π * (kk (s i + s i_1 + (a + b)) (‖A i - A i_1‖ ^ 2) * (‖A i - A i_1‖ ^ 2 / (s i + s i_1 + (a + b)) ^ 2 - 3 / (2 * (s i + s i_1 + (a + b))))))
      rw [LinearMap.map_sum₂]; simp only [map_sum, map_smul, LinearMap.smul_apply, smul_eq_mul]
      --> ⊢ ∑ x ∈ I, ∑ x_1 ∈ I, -c x_1 / 4 * (-c x / 4 * (Tv (Ga (s x + a) (A x))) (Ga (s x_1 + b) (A x_1))) = …
      refine sum_congr rfl fun i _ => sum_congr rfl fun j _ => ?_
      --> i : ℕ;  x✝¹ : i ∈ I;  j : ℕ;  x✝ : j ∈ I
      --> ⊢ -c j / 4 * (-c i / 4 * (Tv (Ga (s i + a) (A i))) (Ga (s j + b) (A j))) = c i * c j / (4 * π) * (-π * (kk (s i + s j + (a + b)) (‖A i - A j‖ ^ 2) * (‖A i - A j‖ ^ 2 / (s i + s j + (a + b)) ^ 2 - 3 / (2 * (s i + s j + (a + b))))))
      rw [Ga_T (p i a k) (p j b l), add_add_add_comm]
      --> ⊢ -c j / 4 * (-c i / 4 * (-4 * …)) = c i * c j / (4 * π) * (-π * (kk (s i + s j + (a + b)) (‖A i - A j‖ ^ 2) * (‖A i - A j‖ ^ 2 / (s i + s j + (a + b)) ^ 2 - 3 / (2 * (s i + s j + (a + b))))))
      generalize kk _ _ * _ = z; /-> z : ℝ  ⊢ -c j / 4 * (-c i / 4 * (-4 * z)) = c i * c j / (4 * π) * (-π * z) -/ field_simp)
    (by simpa using tendsto_finset_sum I fun i _ => (Ga_lim q (A i) (s i)).const_mul (c i))
    (by simpa using tendsto_finset_sum I fun i _ => tendsto_finset_sum I fun j _ => (cb_lim (s i+s j) (‖A i - A j‖^2)).const_mul (c i*c j/(4*π)))
  --> this : -2 * ∑ i ∈ I, c i * (Sv q) (Ga (s i + 0) (A i)) ≤ (Tv q) q + ∑ i ∈ I, ∑ j ∈ I, c i * c j / (4 * π) * cb (s i + s j + 0) (‖A i - A j‖ ^ 2)
  simpa using this

lemma reg_bd {y r : Space → ℝ} (h : 0 < s) (m : Measurable y) (n : Measurable r) (b : ∀ x, y x^2 ≤ r x) : Bd (fun x => y x/(r x+s)) ∧ Bd (fun x => 1/(r x+s)) := by
  have p (x) := (sq_nonneg _).trans (b x)
  --> p : ∀ (x : Space), 0 ≤ r x
  refine ⟨⟨by fun_prop, 1+1/s, fun x => ?_⟩, by fun_prop, 1/s, fun x => ?_⟩ <;> have := p x <;> rw [abs_div, abs_of_pos (a := r x+s) (by positivity)]
  --> x : Space;  this : 0 ≤ r x  ⊢ |y x| / (r x + s) ≤ 1 + 1 / s
  · rw [div_le_iff₀ (by positivity), show (1+1/s)*(r x+s) = r x+1+(s+r x/s) by field_simp; /-> ⊢ (s + 1) * (r x + s) = s * (r x + 1) + (s ^ 2 + r x) -/ ring]
    --> ⊢ |y x| ≤ r x + 1 + (s + r x / s)
    have : 0 < s+r x/s := by positivity
    nlinarith [b x, sq_abs (y x), sq_nonneg (|y x|-1)]
  --> x : Space;  this : 0 ≤ r x  ⊢ |1| / (r x + s) ≤ 1 / s
  · rw [abs_one]; gcongr; /-> ⊢ s ≤ r x + s -/ linarith
lemma reg_lim {F r : Space → ℝ} {a b} (h : HI F a) (m : Measurable r) (p : ∀ᵐ x, 0 < r x) (k : ∀ s, 0 < s → ∀ c, HI (fun x => r x/(r x+s) * F x) c → c ≤ b) : a ≤ b := by
  have M (s : ℝ) : AEStronglyMeasurable (fun x => r x/(r x+s) * F x) := (m.div (m.add_const s)).aestronglyMeasurable.mul h.1.1
  have B (s : ℝ) (h : 0 < s) : ∀ᵐ x, ‖r x/(r x+s) * F x‖ ≤ ‖F x‖ := p.mono fun x p => by
    --> s : ℝ;  h : 0 < s;  x : Space;  p : 0 < r x  ⊢ ‖r x / (r x + s) * F x‖ ≤ ‖F x‖
    rw [norm_mul]; refine mul_le_of_le_one_left (norm_nonneg _) ?_
    --> ⊢ ‖r x / (r x + s)‖ ≤ 1
    rw [norm_of_nonneg (by positivity), div_le_one (by positivity)]; /-> ⊢ r x ≤ r x + s -/ linarith
  rw [← h.2]
  --> ⊢ ∫ (x : Space), F x ≤ b
  refine le_of_tendsto (tendsto_integral_filter_of_dominated_convergence (l := 𝓝[>] (0:ℝ)) _ (.of_forall M) (eventually_nhdsWithin_of_forall B) h.1.norm (p.mono fun x p => ?_)) (eventually_nhdsWithin_of_forall fun s q => k s q _ (hi (h.1.mono (M s) (B s q))))
  --> x : Space;  p : 0 < r x  ⊢ Tendsto (fun n => r x / (r x + n) * F x) (𝓝[>] 0) (𝓝 (F x))
  have : ContinuousAt (fun s => r x/(r x+s) * F x) 0 := by fun_prop (disch := positivity)
  simpa [p.ne'] using this.tendsto.mono_left nhdsWithin_le_nhds
lemma ae_pos (A : Space) : ∀ᵐ x : Space, 0 < ‖x-A‖ := (Measure.ae_ne volume A).mono fun x h => norm_sub_pos_iff.2 h
lemma hardy (q : O) (A : Space) {F a} (h : HI F a) (b : ∀ x, 0 < ‖x-A‖ → F x ≤ (1/‖x-A‖)^2 * q x^2) : a ≤ 4 * Tv q q := by
  refine reg_lim (r := fun x => ‖x-A‖^2) h (by fun_prop) ((ae_pos A).mono fun x h => by positivity) fun s p c H => ?_
  --> s : ℝ;  p : 0 < s;  c : ℝ;  H : HI (fun x => ‖x - A‖ ^ 2 / (‖x - A‖ ^ 2 + s) * F x) c
  --> ⊢ c ≤ 4 * (Tv q) q
  have B (k) := reg_bd p (by fun_prop) (by fun_prop) fun x => co_le x A k
  --> B : ∀ (k : Fin 3), (Bd fun x => (x.ofLp k - A.ofLp k) / (‖x - A‖ ^ 2 + s)) ∧ Bd fun x => 1 / (‖x - A‖ ^ 2 + s)
  have z (k) := ((((hd_c k A).div ((hd_r k A).ac s) fun x => by positivity).mul (q.sm.hd k).sq).of (fun x => by field_simp)).zero ((B k).1.bi q.bi.sq).2
    ((((B k).2.sub ((Bd.const 2).mul (B k).1.sq)).bi q.bi.sq).add ((B k).1.bi ((q.bi.cm 2).mul (q.pi k)))).2
  --> z : ∀ (k : Fin 3), HI (fun x => (1 / (‖x - A‖ ^ 2 + s) - 2 * ((x.ofLp k - A.ofLp k) / (‖x - A‖ ^ 2 + s)) ^ 2) * q.f x ^ 2 + (x.ofLp k - A.ofLp k) / (‖x - A‖ ^ 2 + s) * (2 * q.f x * pd k q.f x)) 0
  refine (H.ae (((Tv_hi q q).cm 4).add ((HI.sum univ fun k _ => z k).cm 2)) ((ae_pos A).mono fun x r => ?_)).trans (by simp)
  --> x : Space;  r : 0 < ‖x - A‖
  --> ⊢ ‖x - A‖ ^ 2 / (‖x - A‖ ^ 2 + s) * F x ≤ 4 * ∑ k, pd k q.f x * pd k q.f x + 2 * ∑ i, ((1 / (‖x - A‖ ^ 2 + s) - 2 * ((x.ofLp i - A.ofLp i) / (‖x - A‖ ^ 2 + s)) ^ 2) * q.f x ^ 2 + (x.ofLp i - A.ofLp i) / (‖x - A‖ ^ 2 + s) * (2 * q.f x * pd i q.f x))
  refine (mul_le_mul_of_nonneg_left (b x r) (by positivity)).trans ?_
  --> ⊢ ‖x - A‖ ^ 2 / (‖x - A‖ ^ 2 + s) * ((1 / ‖x - A‖) ^ 2 * q.f x ^ 2) ≤ …
  rw [show ‖x-A‖^2/(‖x-A‖^2+s) * ((1/‖x-A‖)^2 * q x^2) = 1/(‖x-A‖^2+s) * q x^2 by field_simp]
  --> ⊢ 1 / (‖x - A‖ ^ 2 + s) * q.f x ^ 2 ≤ …
  have : 0 ≤ ∑ k, (2*pd k q x + (x k-A k)/(‖x-A‖^2+s)*q x)^2 + 5*s*(q x/(‖x-A‖^2+s))^2 := by positivity
  rw [← sub_nonneg]; refine this.trans (le_of_eq ?_)
  --> ⊢ ∑ k, (2 * pd k q.f x + (x.ofLp k - A.ofLp k) / (‖x - A‖ ^ 2 + s) * q.f x) ^ 2 + 5 * s * (q.f x / (‖x - A‖ ^ 2 + s)) ^ 2 = … - 1 / (‖x - A‖ ^ 2 + s) * q.f x ^ 2
  simp only [nsq, Fin.sum_univ_three]; field_simp; ring
def fr (k : Fin 3) (A x : Space) : Space := x + (A k - x k) • ev k
lemma fr_bd (q : O) (k A) : Bd fun x => q (fr k A x) := q.bd.comp (by unfold fr; /-> ⊢ Measurable fun x => x + (A.ofLp k - x.ofLp k) • ev k -/ fun_prop)
lemma poin1 (q : O) (h : 0 < s) (A k) : ∫ x, ng s A x * (q x - q (fr k A x))^2 ≤ s/2 * ∫ x, ng s A x * pd k q x^2 := by
  obtain ⟨u, hu⟩ : ∃ u : Space → ℝ, ∀ x, q x - q (fr k A x) = u x := ⟨_, fun _ => rfl⟩
  have ub := q.bd.sub (fr_bd q k A)
  --> ub : Bd fun x => q.f x - q.f (fr k A x)
  have ud : HD k u (pd k q) := fun x => by
    --> x : Space  ⊢ HasDerivAt (fun t => u (x + t • ev k)) (pd k q.f x) 0
    have (t : ℝ) : fr k A (x+t • ev k) = fr k A x := by simp [fr]; /-> ⊢ x + t • ev k + (A.ofLp k - (x.ofLp k + t)) • ev k = x + (A.ofLp k - x.ofLp k) • ev k -/ module
    simp only [← hu, this]; /-> ⊢ HasDerivAt (fun t => q.f (x + t • ev k) - q.f (fr k A x)) (pd k q.f x) 0 -/ exact (q.sm.hd k x).sub_const _
  obtain ⟨L, hL⟩ := (q.pi k).1.2
  --> L : ℝ;  hL : ∀ (x : Space), |pd k q.f x| ≤ L
  have ul (x) : u x^2 ≤ L^2 * (x k-A k)^2 := by
    have := convex_univ.norm_image_sub_le_of_norm_hasDerivWithin_le (f := fun t : ℝ => q (x+t • ev k)) (f' := fun t => pd k q (x+t • ev k)) (C := L) (x := A k-x k) (y := 0)
      (fun t _ => (((q.df _).hasFDerivAt.comp_hasDerivAt t (((hasDerivAt_id' t).smul_const (ev k)).const_add x)).congr_deriv (by simp [pd])).hasDerivWithinAt) (fun t _ => hL _) trivial trivial
    --> this : ‖q.f (x + 0 • ev k) - q.f (x + (A.ofLp k - x.ofLp k) • ev k)‖ ≤ L * ‖0 - (A.ofLp k - x.ofLp k)‖
    simpa [← hu, fr, mul_pow] using pow_le_pow_left₀ (norm_nonneg _) this 2
  simp only [hu] at ub ⊢
  --> ub : Bd fun x => u x
  --> ⊢ ∫ (x : Space), ng s A x * u x ^ 2 ≤ s / 2 * ∫ (x : Space), ng s A x * pd k q.f x ^ 2
  have g := ng_bi h A
  --> g : BI (ng s A)
  have N : ∀ᵐ x : Space, 0 < (x k-A k)^2 := ((PiLp.volume_preserving_ofLp (Fin 3)).quasiMeasurePreserving.ae (Measure.ae_eval_ne _ k (A k))).mono fun x h => sq_pos_iff.2 (sub_ne_zero.2 h)
  refine le_of_add_le_add_right (a := s/2*L^2*1) (reg_lim ((g.bd ub.sq).hi.add ((ng_hi h A).cm _)) (by fun_prop) N fun t p c H => ?_)
  --> t : ℝ;  p : 0 < t;  c : ℝ
  --> H : HI (fun x => (x.ofLp k - A.ofLp k) ^ 2 / ((x.ofLp k - A.ofLp k) ^ 2 + t) * (ng s A x * u x ^ 2 + s / 2 * L ^ 2 * ng s A x)) c
  --> ⊢ c ≤ (s / 2 * ∫ (x : Space), ng s A x * pd k q.f x ^ 2) + s / 2 * L ^ 2 * 1
  have B := reg_bd (y := fun x => x k-A k) p (by fun_prop) (by fun_prop) fun x => le_rfl
  --> B : (Bd fun x => (x.ofLp k - A.ofLp k) / ((x.ofLp k - A.ofLp k) ^ 2 + t)) ∧ Bd fun x => 1 / ((x.ofLp k - A.ofLp k) ^ 2 + t)
  have z := ((((hd_c k A).div ((hd_c k A).sq.ac t) fun x => by positivity).mul ((hd_ng k s A).mul ud.sq)).of (fun x => by field_simp)).zero (B.1.bi (g.bd ub.sq)).2
    (((B.2.sub ((Bd.const 2).mul B.1.sq)).bi (g.bd ub.sq)).add (B.1.bi ((((ng_1 h A k).cm (-2/s)).bd ub.sq).add (g.mul (((Bd.const 2).mul ub).bi (q.pi k)))))).2
  --> z : HI (fun x => (1 / ((x.ofLp k - A.ofLp k) ^ 2 + t) - 2 * ((x.ofLp k - A.ofLp k) / ((x.ofLp k - A.ofLp k) ^ 2 + t)) ^ 2) * (ng s A x * u x ^ 2) + (x.ofLp k - A.ofLp k) / ((x.ofLp k - A.ofLp k) ^ 2 + t) * (-2 / s * ((x.ofLp k - A.ofLp k) * ng s A x) * u x ^ 2 + ng s A x * (2 * u x * pd k q.f x))) 0
  refine (H.le ((((g.mul (q.pi k).sq).hi.add ((ng_hi h A).cm (L^2))).sub z).cm (s/2)) fun x => ?_).trans (le_of_eq (by ring))
  --> x : Space  ⊢ (long)
  have a : 0 < ng s A x := kk_pos h _
  have b := sub_nonneg.2 (ul x)
  --> b : 0 ≤ L ^ 2 * (x.ofLp k - A.ofLp k) ^ 2 - u x ^ 2  ⊢ (long)
  generalize x k-A k = y at *
  --> y : ℝ;  b : 0 ≤ L ^ 2 * y ^ 2 - u x ^ 2
  --> ⊢ y ^ 2 / (y ^ 2 + t) * (ng s A x * u x ^ 2 + s / 2 * L ^ 2 * ng s A x) ≤ s / 2 * (ng s A x * pd k q.f x ^ 2 + L ^ 2 * ng s A x - ((1 / (y ^ 2 + t) - 2 * (y / (y ^ 2 + t)) ^ 2) * (ng s A x * u x ^ 2) + y / (y ^ 2 + t) * (-2 / s * (y * ng s A x) * u x ^ 2 + ng s A x * (2 * u x * pd k q.f x))))
  have : 0 ≤ s/2*ng s A x * ((pd k q x - y/(y^2+t)*u x)^2 + t*((L^2*y^2-u x^2)+L^2*t)/(y^2+t)^2) := by positivity
  rw [← sub_nonneg]; refine this.trans (le_of_eq ?_)
  --> ⊢ s / 2 * ng s A x * ((pd k q.f x - y / (y ^ 2 + t) * u x) ^ 2 + t * (L ^ 2 * y ^ 2 - u x ^ 2 + L ^ 2 * t) / (y ^ 2 + t) ^ 2) = … - y ^ 2 / (y ^ 2 + t) * (ng s A x * u x ^ 2 + s / 2 * L ^ 2 * ng s A x)
  field_simp; /-> ⊢ s * ((pd k q.f x * (y ^ 2 + t) - y * u x) ^ 2 + t * (y ^ 2 * L ^ 2 - u x ^ 2 + t * L ^ 2)) = s * (y ^ 2 + t) ^ 2 * (pd k q.f x ^ 2 + L ^ 2) - u x * (s * u x * (y ^ 2 + t - 2 * y ^ 2) + 2 * y * (y ^ 2 + t) * (-(y * u x) + s * pd k q.f x)) - y ^ 2 * (y ^ 2 + t) * (2 * u x ^ 2 + s * L ^ 2) -/ ring
lemma jens {w f : ℝ → ℝ} (h : HI w 1) (p : ∀ x, 0 ≤ w x) (b : Bd f) (c : ℝ) : ∫ x, w x * (f x - c)^2 = (∫ x, w x * f x^2) - 2*c*(∫ x, w x * f x) + c^2 :=
  ((((hi (b.sq.intr h.1)).sub ((hi (b.intr h.1)).cm (2*c))).add (h.cm (c^2))).of (fun x => by ring) (by ring)).2
lemma efron (n : ℕ) : ∀ (w : Fin n → ℝ → ℝ) (f : (Fin n → ℝ) → ℝ) (g : Fin n → (Fin n → ℝ) → ℝ), (∀ k, BI (w k) ∧ HI (w k) 1 ∧ ∀ x, 0 ≤ w k x) → Bd f → (∀ k, Bd (g k)) →
    (∀ k x t, g k (Function.update x k t) = g k x) →
    ∫ x : Fin n → ℝ, (∏ k, w k (x k)) * f x^2 ≤ (∫ x : Fin n → ℝ, (∏ k, w k (x k)) * f x)^2 + ∑ j, ∫ x : Fin n → ℝ, (∏ k, w k (x k)) * (f x - g j x)^2 := by
  induction n with
  --> ⊢ ∀ (w : Fin 0 → ℝ → ℝ) (f : (Fin 0 → ℝ) → ℝ) (g : Fin 0 → (Fin 0 → ℝ) → ℝ), (∀ (k : Fin 0), …) → Bd f → (∀ (k : Fin 0), Bd (g k)) → (∀ (k : Fin 0) (x : Fin 0 → ℝ) (t : ℝ), g k (Function.update x k t) = g k x) → ∫ (x : Fin 0 → ℝ), (∏ k, w k (x k)) * f x ^ 2 ≤ (∫ (x : Fin 0 → ℝ), (∏ k, w k (x k)) * f x) ^ 2 + ∑ j, ∫ (x : Fin 0 → ℝ), …
  | zero => intros; simp [integral_unique, Measure.real, volume_pi]
  | succ n ih =>
    --> ih : ∀ (w : Fin n → ℝ → ℝ) (f : (Fin n → ℝ) → ℝ) (g : Fin n → (Fin n → ℝ) → ℝ), (∀ (k : Fin n), BI (w k) ∧ HI (w k) 1 ∧ ∀ (x : ℝ), 0 ≤ w k x) → Bd f → (∀ (k : Fin n), Bd (g k)) → (∀ (k : Fin n) (x : Fin n → ℝ) (t : ℝ), g k (Function.update x k t) = g k x) → ∫ (x : Fin n → ℝ), (∏ k, w k (x k)) * f x ^ 2 ≤ (∫ (x : Fin n → ℝ), (∏ k, w k (x k)) * f x) ^ 2 + ∑ j, ∫ (x : Fin n → ℝ), (∏ k, w k (x k)) * (f x - g j x) ^ 2
    --> ⊢ ∀ (w : Fin (n + 1) → ℝ → ℝ) (f : (Fin (n + 1) → ℝ) → ℝ) (g : Fin (n + 1) → (Fin (n + 1) → ℝ) → ℝ), (∀ (k : Fin (n + 1)), …) → Bd f → (∀ (k : Fin (n + 1)), Bd (g k)) → (∀ (k : Fin (n + 1)) (x : Fin (n + 1) → ℝ) (t : ℝ), g k (Function.update x k t) = g k x) → ∫ (x : Fin (n + 1) → ℝ), (∏ k, w k (x k)) * f x ^ 2 ≤ (∫ (x : Fin (n + 1) → ℝ), (∏ k, w k (x k)) * f x) ^ 2 + ∑ j, ∫ (x : Fin (n + 1) → ℝ), …
    intro w f g hw bf bg u
    --> w : Fin (n + 1) → ℝ → ℝ;  f : (Fin (n + 1) → ℝ) → ℝ;  g : Fin (n + 1) → (Fin (n + 1) → ℝ) → ℝ
    --> hw : ∀ (k : Fin (n + 1)), BI (w k) ∧ HI (w k) 1 ∧ ∀ (x : ℝ), 0 ≤ w k x;  bf : Bd f
    --> bg : ∀ (k : Fin (n + 1)), Bd (g k)
    --> u : ∀ (k : Fin (n + 1)) (x : Fin (n + 1) → ℝ) (t : ℝ), g k (Function.update x k t) = g k x
    obtain ⟨w1, w2, w3⟩ := hw 0
    --> w1 : BI (w 0);  w2 : HI (w 0) 1;  w3 : ∀ (x : ℝ), 0 ≤ w 0 x
    have S {F} (b : Bd F) : HI (fun x : Fin n → ℝ => (∏ k, w k.succ (x k)) * ∫ y, w 0 y * F (Fin.cons y x)) (∫ x : Fin (n+1) → ℝ, (∏ k, w k (x k)) * F x) :=
      (hi (b.intr (HI.pi fun k => (hw k).1.2).1)).split.of (fun x => by rw [← integral_const_mul]; congr 1; ext y; simp [Fin.prod_univ_succ]; ring) rfl
    have J {F} (b : Bd F) := hi (b.intr (HI.pi fun k : Fin n => (hw k.succ).1.2).1)
    --> J : ∀ {F : (Fin n → ℝ) → ℝ}, Bd F → HI (fun x => (∏ i, w i.succ (x i)) * F x) (∫ (x : Fin n → ℝ), (∏ i, w i.succ (x i)) * F x)
    have P (x : Fin n → ℝ) : 0 ≤ ∏ k, w k.succ (x k) := prod_nonneg fun k _ => (hw _).2.2 _
    have a := ih (fun k => w k.succ) _ _ (fun k => hw _) (bf.avg w1) (fun k => (bg k.succ).avg w1) (by simp [Fin.cons_update, u])
    --> a : ∫ (x : Fin n → ℝ), (∏ k, w k.succ (x k)) * (∫ (y : ℝ), w 0 y * f (Fin.cons y x)) ^ 2 ≤ (∫ (x : Fin n → ℝ), (∏ k, w k.succ (x k)) * ∫ (y : ℝ), w 0 y * f (Fin.cons y x)) ^ 2 + ∑ j, ∫ (x : Fin n → ℝ), (∏ k, w k.succ (x k)) * ((∫ (y : ℝ), w 0 y * f (Fin.cons y x)) - ∫ (y : ℝ), w 0 y * g j.succ (Fin.cons y x)) ^ 2
    have b := (S bf.sq).le ((J (bf.avg w1).sq).add (S (bf.sub (bg 0)).sq)) fun x => by
      --> x : Fin n → ℝ
      --> ⊢ (∏ k, w k.succ (x k)) * ∫ (y : ℝ), w 0 y * f (Fin.cons y x) ^ 2 ≤ (∏ i, w i.succ (x i)) * (∫ (y : ℝ), w 0 y * f (Fin.cons y x)) ^ 2 + (∏ k, w k.succ (x k)) * ∫ (y : ℝ), w 0 y * (f (Fin.cons y x) - g 0 (Fin.cons y x)) ^ 2
      rw [← mul_add]; refine mul_le_mul_of_nonneg_left ?_ (P x)
      --> ⊢ ∫ (y : ℝ), w 0 y * f (Fin.cons y x) ^ 2 ≤ (∫ (y : ℝ), w 0 y * f (Fin.cons y x)) ^ 2 + ∫ (y : ℝ), w 0 y * (f (Fin.cons y x) - g 0 (Fin.cons y x)) ^ 2
      obtain ⟨c, hc⟩ : ∃ c, ∀ y, g 0 (Fin.cons y x) = c := ⟨g 0 (Fin.cons 0 x), fun y => by rw [← u 0 _ 0]; /-> y : ℝ  ⊢ g 0 (Function.update (Fin.cons y x) 0 0) = g 0 (Fin.cons 0 x) -/ simp⟩
      simp only [hc, jens w2 w3 (bf.slice x)]
      --> ⊢ … ≤ … + (((∫ (y : ℝ), w 0 y * f (Fin.cons y x) ^ 2) - 2 * c * ∫ (y : ℝ), w 0 y * f (Fin.cons y x)) + c ^ 2)
      nlinarith [sq_nonneg ((∫ y, w 0 y * f (Fin.cons y x)) - c)]
    --> b : ∫ (x : Fin (n + 1) → ℝ), (∏ k, w k (x k)) * f x ^ 2 ≤ (∫ (x : Fin n → ℝ), (∏ i, w i.succ (x i)) * (∫ (y : ℝ), w 0 y * f (Fin.cons y x)) ^ 2) + ∫ (x : Fin (n + 1) → ℝ), (∏ k, w k (x k)) * (f x - g 0 x) ^ 2
    have c := sum_le_sum fun (j : Fin n) (_ : j ∈ univ) => (J ((bf.avg w1).sub ((bg j.succ).avg w1)).sq).le (S (bf.sub (bg j.succ)).sq) fun x => by
      --> j : Fin n;  x✝ : j ∈ univ;  x : Fin n → ℝ
      --> ⊢ (∏ i, w i.succ (x i)) * ((∫ (y : ℝ), w 0 y * f (Fin.cons y x)) - ∫ (y : ℝ), w 0 y * g j.succ (Fin.cons y x)) ^ 2 ≤ (∏ k, w k.succ (x k)) * ∫ (y : ℝ), w 0 y * (f (Fin.cons y x) - g j.succ (Fin.cons y x)) ^ 2
      refine mul_le_mul_of_nonneg_left ?_ (P x)
      --> ⊢ ((∫ (y : ℝ), w 0 y * f (Fin.cons y x)) - ∫ (y : ℝ), w 0 y * g j.succ (Fin.cons y x)) ^ 2 ≤ ∫ (y : ℝ), w 0 y * (f (Fin.cons y x) - g j.succ (Fin.cons y x)) ^ 2
      rw [← integral_sub (w1.bd (bf.slice x)).2 (w1.bd ((bg _).slice x)).2]; simp only [← mul_sub]
      --> ⊢ (∫ (a : ℝ), w 0 a * (f (Fin.cons a x) - g j.succ (Fin.cons a x))) ^ 2 ≤ …
      have := (integral_nonneg fun y => mul_nonneg (w3 y) (sq_nonneg _)).trans_eq (jens w2 w3 ((bf.sub (bg j.succ)).slice x) (∫ y, w 0 y * (f (Fin.cons y x) - g j.succ (Fin.cons y x))))
      --> this : 0 ≤ ((∫ (x_1 : ℝ), w 0 x_1 * (f (Fin.cons x_1 x) - g j.succ (Fin.cons x_1 x)) ^ 2) - (2 * ∫ (y : ℝ), w 0 y * (f (Fin.cons y x) - g j.succ (Fin.cons y x))) * ∫ (x_1 : ℝ), w 0 x_1 * (f (Fin.cons x_1 x) - g j.succ (Fin.cons x_1 x))) + (∫ (y : ℝ), w 0 y * (f (Fin.cons y x) - g j.succ (Fin.cons y x))) ^ 2
      nlinarith
    --> c : ∑ i, ∫ (x : Fin n → ℝ), (∏ i, w i.succ (x i)) * ((∫ (y : ℝ), w 0 y * f (Fin.cons y x)) - ∫ (y : ℝ), w 0 y * g i.succ (Fin.cons y x)) ^ 2 ≤ ∑ i, ∫ (x : Fin (n + 1) → ℝ), (∏ k, w k (x k)) * (f x - g i.succ x) ^ 2
    rw [Fin.sum_univ_succ]; rw [(S bf).2] at a; /-> a : … ≤ (∫ (x : Fin (n + 1) → ℝ), (∏ k, w k (x k)) * f x) ^ 2 + …  ⊢ … ≤ … + ((∫ (x : Fin (n + 1) → ℝ), (∏ k, w k (x k)) * (f x - g 0 x) ^ 2) + ∑ i, ∫ (x : Fin (n + 1) → ℝ), (∏ k, w k (x k)) * (f x - g i.succ x) ^ 2) -/ linarith
lemma poin (q : O) (h : 0 < s) (A) : Sv (Ga s A) (q*q) ≤ Sv q (Ga s A)^2 + s/2 * ∫ x, Ga s A x * ∑ k, pd k q x * pd k q x := by
  let w (k : Fin 3) (t : ℝ) := exp (-(t-A k)^2/s) / (√s*√π)
  have hw (k) : HI (w k) 1 := by
    have : ∫ t, w k t = 1 := by
      rw [integral_div, integral_sub_right_eq_self (fun x : ℝ => exp (-x^2/s))]
      --> ⊢ (∫ (x : ℝ), rexp (-x ^ 2 / s) ∂volume) / (√s * √π) = 1
      simp_rw [show ∀ x : ℝ, -x^2/s = -s⁻¹ * x^2 from fun x => by ring]
      --> ⊢ (∫ (x : ℝ), rexp (-s⁻¹ * x ^ 2) ∂volume) / (√s * √π) = 1
      rw [integral_gaussian, div_inv_eq_mul, sqrt_mul pi_pos.le]; /-> ⊢ √π * √s / (√s * √π) = 1 -/ field_simp
    exact ⟨integrable_of_integral_eq_one this, this⟩
  have T (F : Space → ℝ) : ∫ x, ng s A x * F x = ∫ x : Fin 3 → ℝ, (∏ k, w k (x k)) * F (WithLp.toLp 2 x) := by
    rw [← (PiLp.volume_preserving_toLp (Fin 3)).integral_comp (MeasurableEquiv.toLp 2 _).measurableEmbedding]
    --> ⊢ ∫ (x : Fin 3 → ℝ), ng s A (WithLp.toLp 2 x) * F (WithLp.toLp 2 x) ∂volume = …
    congr 1; ext x; congr 1
    --> x : Fin 3 → ℝ  ⊢ ng s A (WithLp.toLp 2 x) = ∏ k, w k (x k)
    simp only [ng, kk, nsq, Fin.sum_univ_three, Fin.prod_univ_three, w, div_mul_div_comm, ← exp_add]
    --> ⊢ rexp (-((x 0 - A.ofLp 0) ^ 2 + (x 1 - A.ofLp 1) ^ 2 + (x 2 - A.ofLp 2) ^ 2) / s) / (s * √s * (π * √π)) = rexp (-(x 0 - A.ofLp 0) ^ 2 / s + -(x 1 - A.ofLp 1) ^ 2 / s + -(x 2 - A.ofLp 2) ^ 2 / s) / (√s * √π * (√s * √π) * (√s * √π))
    congr 1; /-> ⊢ rexp (-((x 0 - A.ofLp 0) ^ 2 + (x 1 - A.ofLp 1) ^ 2 + (x 2 - A.ofLp 2) ^ 2) / s) = rexp (-(x 0 - A.ofLp 0) ^ 2 / s + -(x 1 - A.ofLp 1) ^ 2 / s + -(x 2 - A.ofLp 2) ^ 2 / s) -/ (congr 1; /-> ⊢ … / s = … + -(x 2 - A.ofLp 2) ^ 2 / s -/ ring)
    --> ⊢ s * √s * (π * √π) = √s * √π * (√s * √π) * (√s * √π)
    field_simp; /-> ⊢ s * π = √s ^ 2 * √π ^ 2 -/ rw [sq_sqrt h.le, sq_sqrt pi_pos.le]
  have a := efron 3 w _ _ (fun k => ⟨⟨⟨by fun_prop, 1/(√s*√π), fun x => by
    --> k : Fin 3;  x : ℝ  ⊢ |w k x| ≤ 1 / (√s * √π)
    rw [abs_of_pos (by positivity)]; simp only [w]; gcongr; simp [neg_div]; positivity⟩, (hw k).1⟩, hw k, fun x => by positivity⟩)
    (q.bd.comp (h := WithLp.toLp 2) (by fun_prop)) (fun k => (fr_bd q k A).comp (h := WithLp.toLp 2) (by fun_prop)) (fun k x t => by
      --> k : Fin 3;  x : Fin 3 → ℝ;  t : ℝ
      --> ⊢ q.f (fr k A (WithLp.toLp 2 (Function.update x k t))) = q.f (fr k A (WithLp.toLp 2 x))
      congr 1; ext j; /-> j : Fin 3  ⊢ (fr k A (WithLp.toLp 2 (Function.update x k t))).ofLp j = (fr k A (WithLp.toLp 2 x)).ofLp j -/ by_cases e : j = k <;> simp [fr, e])
  --> a : ∫ (x : Fin 3 → ℝ), (∏ k, w k (x k)) * q.f (WithLp.toLp 2 x) ^ 2 ≤ (∫ (x : Fin 3 → ℝ), (∏ k, w k (x k)) * q.f (WithLp.toLp 2 x)) ^ 2 + ∑ j, ∫ (x : Fin 3 → ℝ), (∏ k, w k (x k)) * (q.f (WithLp.toLp 2 x) - q.f (fr j A (WithLp.toLp 2 x))) ^ 2
  have b := sum_le_sum fun k (_ : k ∈ univ) => poin1 q h A k
  --> b : ∑ i, ∫ (x : Space), ng s A x * (q.f x - q.f (fr i A x)) ^ 2 ≤ ∑ i, s / 2 * ∫ (x : Space), ng s A x * pd i q.f x ^ 2
  rw [← mul_sum, ← integral_finset_sum (f := fun k x => ng s A x * pd k q x^2) _ fun k _ => ((ng_bi h A).mul (q.pi k).sq).2] at b
  --> b : … ≤ s / 2 * ∫ (a : Space), ∑ i, ng s A a * pd i q.f a ^ 2
  rw [Sv_c q, ← (Sv_hi _ _).2, ← (Sv_hi _ _).2]
  --> ⊢ ∫ (x : Space), (fun x => (Ga s A).f x * (q * q).f x) x ≤ (∫ (x : Space), (fun x => (Ga s A).f x * q.f x) x) ^ 2 + …
  simp only [Ga_ h, O.mul_, ← pow_two, ← mul_sum, T] at b ⊢
  --> b : ∑ x, ∫ (x_1 : Fin 3 → ℝ), (∏ k, w k (x_1 k)) * (q.f (WithLp.toLp 2 x_1) - q.f (fr x A (WithLp.toLp 2 x_1))) ^ 2 ≤ s / 2 * ∫ (x : Fin 3 → ℝ), (∏ k, w k (x k)) * ∑ x_1, pd x_1 q.f (WithLp.toLp 2 x) ^ 2
  --> ⊢ ∫ (x : Fin 3 → ℝ), (∏ k, w k (x k)) * q.f (WithLp.toLp 2 x) ^ 2 ≤ (∫ (x : Fin 3 → ℝ), (∏ k, w k (x k)) * q.f (WithLp.toLp 2 x)) ^ 2 + s / 2 * ∫ (x : Fin 3 → ℝ), (∏ k, w k (x k)) * ∑ x_1, pd x_1 q.f (WithLp.toLp 2 x) ^ 2
  linarith
end
noncomputable section
open MeasureTheory Finset Real Equiv
instance : MeasureSpace Bool := ⟨Measure.count⟩
instance : IsFiniteMeasure (volume : Measure Bool) := inferInstanceAs (IsFiniteMeasure Measure.count)
@[simp] lemma volB (b : Bool) : volume ({b} : Set Bool) = 1 := Measure.count_singleton b
abbrev Om := Bool × Space
instance : SigmaFinite (volume : Measure Om) := inferInstanceAs (SigmaFinite (Measure.prod _ _))
instance (n : ℕ) : SigmaFinite (volume : Measure (Fin n → Om)) := inferInstanceAs (SigmaFinite (Measure.pi _))
variable {n : ℕ}
lemma hi_fin {α β} [MeasureSpace α] [MeasureSpace β] [Fintype α] [MeasurableSingletonClass α] [IsFiniteMeasure (volume : Measure α)] [SigmaFinite (volume : Measure β)]
    (v : ∀ a : α, volume ({a} : Set α) = 1) {F : α × β → ℝ} {b : α → ℝ} (h : ∀ a, HI (fun x => F (a,x)) (b a)) : HI F (∑ a, b a) := by
  classical
  refine (HI.sum univ (f := fun a z => (if z.1 = a then 1 else 0) * F (a,z.2)) fun a _ => ⟨?_, ?_⟩).of (by simp) rfl
  --> a : α;  x✝ : a ∈ univ  ⊢ Integrable (fun z => (if z.1 = a then 1 else 0) * F (a, z.2)) volume
  · exact Integrable.mul_prod (f := fun z => if z = a then (1:ℝ) else 0) .of_finite (h a).1
  --> a : α;  x✝ : a ∈ univ  ⊢ ∫ (x : α × β), (fun z => (if z.1 = a then 1 else 0) * F (a, z.2)) x = b a
  · refine (integral_prod_mul (fun z => if z = a then (1:ℝ) else 0) (fun x => F (a,x))).trans ?_
    --> ⊢ (∫ (x : α), if x = a then 1 else 0) * ∫ (y : β), F (a, y) = b a
    rw [(h a).2, integral_fintype .of_finite]; /-> ⊢ (∑ x, volume.real {x} • if x = a then 1 else 0) * b a = b a -/ simp [Measure.real, v]
def os (σ : Bool) (f : Space → ℝ) (w : Om) : ℝ := if w.1 = σ then f w.2 else 0
lemma os_hi (σ) {f a} (h : HI f a) : HI (os σ f) a :=
  (hi_fin volB (b := fun t => if t = σ then a else 0) fun t => by by_cases e : t = σ <;> simp [os, e, h, HI.zero]).of (fun _ => rfl) (by simp)
lemma os_bi (σ) (f : O) : BI (os σ f) := by
  obtain ⟨m, C, c⟩ := f.bd
  --> m : Measurable f.f;  C : ℝ;  c : ∀ (x : Space), |f.f x| ≤ C
  refine ⟨⟨Measurable.ite (measurable_fst (measurableSet_singleton σ)) (m.comp measurable_snd) measurable_const, C, fun x => ?_⟩, (os_hi σ f.bi.hi).1⟩
  --> x : Om  ⊢ |os σ f.f x| ≤ C
  unfold os; split_ifs; /-> h✝ : x.1 = σ  ⊢ |f.f x.2| ≤ C -/ exacts [c _, by simpa using (abs_nonneg _).trans (c 0)]
def sg (p : Perm (Fin n)) : ℝ := ((Perm.sign p : ℤ) : ℝ)
@[simp] lemma sg_mul (p q : Perm (Fin n)) : sg (p*q) = sg p * sg q := by simp [sg]
@[simp] lemma sg_sq (p : Perm (Fin n)) : sg p * sg p = 1 := by rw [← sg_mul]; simp [sg]
@[simp] lemma sg_one : sg (1 : Perm (Fin n)) = 1 := by simp [sg]
lemma sg_swap (i j : Fin n) : sg (swap i j) = if i = j then 1 else -1 := by by_cases h : i = j <;> simp [sg, h]
def AS (F : (Fin n → Om) → ℝ) := ∀ (p : Perm (Fin n)) x, F (x ∘ p) = sg p * F x
def Vb (n : ℕ) : Submodule ℝ ((Fin n → Om) → ℝ) where
  carrier := {F | BI F ∧ AS F}
  zero_mem' := ⟨BI.zero, by simp [AS]⟩
  add_mem' a b := ⟨a.1.add b.1, fun p x => by simp [a.2 p, b.2 p, mul_add]⟩
  smul_mem' c _ a := ⟨a.1.cm c, fun p x => by simp [a.2 p]; /-> ⊢ c * (sg p * x✝ x) = sg p * (c * x✝ x) -/ ring⟩
def V (n : ℕ) : Type := Vb n
instance : AddCommGroup (V n) := inferInstanceAs (AddCommGroup (Vb n))
instance : Module ℝ (V n) := inferInstanceAs (Module ℝ (Vb n))
def V.f (F : V n) : (Fin n → Om) → ℝ := Subtype.val F
def V.mk (F : (Fin n → Om) → ℝ) (a : BI F) (b : AS F) : V n := ⟨F, a, b⟩
lemma V.bi (F : V n) : BI F.f := (Subtype.prop F).1
lemma V.as (F : V n) : AS F.f := (Subtype.prop F).2
@[ext] lemma V.ext {F G : V n} (h : ∀ x, F.f x = G.f x) : F = G := Subtype.ext (funext h)
@[simp] lemma V.mk_ (F : (Fin n → Om) → ℝ) (a b) : (V.mk F a b).f = F := rfl
@[simp] lemma V.add_ (F G : V n) (x) : (F+G).f x = F.f x + G.f x := rfl
@[simp] lemma V.sub_ (F G : V n) (x) : (F-G).f x = F.f x - G.f x := rfl
@[simp] lemma V.neg_ (F : V n) (x) : (-F).f x = -F.f x := rfl
@[simp] lemma V.smul_ (c : ℝ) (G : V n) (x) : (c • G).f x = c * G.f x := rfl
def fa (n : ℕ) : ℝ := n.factorial
lemma fa_pos (n) : 0 < fa n := by unfold fa; positivity
lemma fa_s (n) : fa (n+1) = (n+1) * fa n := by simp [fa, Nat.factorial_succ]
irreducible_def ip : BF (V n) := (fa n)⁻¹ • mkB (fun (F G : V n) x => F.f x * G.f x) (fun F G => (F.bi.mul G.bi).2) (by
  --> ⊢ ∀ (c : ℝ) (f g u : V n) (x : Fin n → Om), (f + g).f x * u.f x = f.f x * u.f x + g.f x * u.f x ∧ (c • f).f x * u.f x = c * (f.f x * u.f x) ∧ u.f x * (f + g).f x = u.f x * f.f x + u.f x * g.f x ∧ u.f x * (c • f).f x = c * (u.f x * f.f x)
  intros; simp only [V.add_, V.smul_]; /-> c✝ : ℝ;  f✝ g✝ u✝ : V n;  x✝ : Fin n → Om  ⊢ (f✝.f x✝ + g✝.f x✝) * u✝.f x✝ = f✝.f x✝ * u✝.f x✝ + g✝.f x✝ * u✝.f x✝ ∧ c✝ * f✝.f x✝ * u✝.f x✝ = c✝ * (f✝.f x✝ * u✝.f x✝) ∧ u✝.f x✝ * (f✝.f x✝ + g✝.f x✝) = u✝.f x✝ * f✝.f x✝ + u✝.f x✝ * g✝.f x✝ ∧ u✝.f x✝ * (c✝ * f✝.f x✝) = c✝ * (u✝.f x✝ * f✝.f x✝) -/ refine ⟨?_, ?_, ?_, ?_⟩ <;> ring)
lemma ip_hi (F G : V n) : HI (fun x => F.f x * G.f x) (fa n * ip F G) :=
  (F.bi.mul G.bi).hi.of (fun _ => rfl) (by simp [ip_def, mkB, (fa_pos n).ne'])
/-- Integral, divided by the factorial. -/
def HN (F : (Fin n → Om) → ℝ) (a : ℝ) := HI F (fa n * a)
section
variable {F G : (Fin n → Om) → ℝ} {a b : ℝ}
lemma HN.add (h : HN F a) (k : HN G b) : HN (fun x => F x + G x) (a+b) := (HI.add h k).of (fun _ => rfl) (by ring)
lemma HN.sub (h : HN F a) (k : HN G b) : HN (fun x => F x - G x) (a-b) := (HI.sub h k).of (fun _ => rfl) (by ring)
lemma HN.cm (h : HN F a) (c) : HN (fun x => c * F x) (c*a) := (HI.cm h c).of (fun _ => rfl) (by ring)
lemma HN.sum {ι} (s : Finset ι) {f : ι → (Fin n → Om) → ℝ} {a : ι → ℝ} (h : ∀ i, HN (f i) (a i)) : HN (fun x => ∑ i ∈ s, f i x) (∑ i ∈ s, a i) :=
  (HI.sum s fun i _ => h i).of (fun _ => rfl) (mul_sum ..)
lemma HN.le (h : HN F a) (k : HN G b) (e : ∀ x, F x ≤ G x) : a ≤ b := le_of_mul_le_mul_left (HI.le h k e) (fa_pos n)
lemma HN.eq (h : HN F a) (k : HN G b) (e : ∀ x, F x = G x) : a = b := mul_left_cancel₀ (fa_pos n).ne' (HI.eq h k e)
lemma HN.zero : HN (fun _ : Fin n → Om => 0) 0 := by simpa [HN] using HI.zero
end
lemma ipN (F G : V n) : HN (fun x => F.f x * G.f x) (ip F G) := ip_hi F G
lemma ip_c (F G : V n) : ip F G = ip G F := (ipN F G).eq (ipN G F) fun _ => mul_comm ..
lemma ip_p (F : V n) : 0 ≤ ip F F := HN.zero.le (ipN F F) fun _ => mul_self_nonneg _
def asy (F : (Fin n → Om) → ℝ) (h : BI F) : V n := .mk (fun x => ∑ p : Perm (Fin n), sg p * F (x ∘ p))
  (BI.sum _ fun p => BI.cm ⟨h.1.comp (by fun_prop), (h.hi.perm p).1⟩ _) fun q x => by
    --> ⊢ (fun x => ∑ p, sg p * F (x ∘ ⇑p)) (x ∘ ⇑q) = sg q * (fun x => ∑ p, sg p * F (x ∘ ⇑p)) x
    rw [mul_sum]; refine Fintype.sum_equiv (Equiv.mulLeft q) _ _ fun p => ?_
    --> p : Perm (Fin n)
    --> ⊢ sg p * F ((x ∘ ⇑q) ∘ ⇑p) = sg q * (sg ((Equiv.mulLeft q) p) * F (x ∘ ⇑((Equiv.mulLeft q) p)))
    simp [← mul_assoc]; /-> ⊢ F ((x ∘ ⇑q) ∘ ⇑p) = F (x ∘ ⇑q ∘ ⇑p) ∨ sg p = 0 -/ exact .inl rfl
lemma asy_hi (F h) (G : V n) : HI (fun x => F x * G.f x) (ip (asy F h) G) := by
  have I := (h.mul G.bi).hi
  --> I : HI (fun x => F x * G.f x) (∫ (x : Fin n → Om), F x * G.f x)
  have := (ip_hi (asy F h) G).eq (HI.sum univ fun p _ => I.perm p) fun x => by
    --> x : Fin n → Om  ⊢ (asy F h).f x * G.f x = ∑ i, F (x ∘ ⇑i) * G.f (x ∘ ⇑i)
    change (∑ p : Perm (Fin n), _) * _ = _
    --> ⊢ (∑ p, sg p * F (x ∘ ⇑p)) * G.f x = ∑ i, F (x ∘ ⇑i) * G.f (x ∘ ⇑i)
    simp only [sum_mul, G.as _ x]; /-> ⊢ ∑ i, sg i * F (x ∘ ⇑i) * G.f x = ∑ x_1, F (x ∘ ⇑x_1) * (sg x_1 * G.f x) -/ exact sum_congr rfl fun _ _ => by ring
  --> this : fa n * (ip (asy F h)) G = ∑ i, ∫ (x : Fin n → Om), F x * G.f x
  exact I.of (fun _ => rfl) (mul_left_cancel₀ (fa_pos n).ne' (by rw [this]; /-> ⊢ ∑ i, ∫ (x : Fin n → Om), F x * G.f x = fa n * ∫ (x : Fin n → Om), F x * G.f x -/ simp [fa, Fintype.card_perm]))
def anF (σ : Bool) (f : O) (F : V (n+1)) : V n := .mk (fun x => ∫ y, os σ f y * F.f (Fin.cons y x))
  ⟨F.bi.1.avg (os_bi σ f), (((os_bi σ f).1.comp (measurable_pi_apply 0)).bi F.bi).hi.split.1⟩ fun p x => by
    --> ⊢ (fun x => ∫ (y : Om), os σ f.f y * F.f (Fin.cons y x)) (x ∘ ⇑p) = sg p * (fun x => ∫ (y : Om), os σ f.f y * F.f (Fin.cons y x)) x
    rw [← integral_const_mul]; refine integral_congr_ae (ae_of_all _ fun y => ?_)
    --> y : Om
    --> ⊢ (fun y => os σ f.f y * F.f (Fin.cons y (x ∘ ⇑p))) y = (fun a => sg p * (os σ f.f a * F.f (Fin.cons a x))) y
    have : (Fin.cons y (x ∘ p) : Fin (n+1) → Om) = Fin.cons y x ∘ Perm.decomposeFin.symm (0,p) := by
      funext i; /-> i : Fin (n + 1)  ⊢ Fin.cons y (x ∘ ⇑p) i = (Fin.cons y x ∘ ⇑(Perm.decomposeFin.symm (0, p))) i -/ cases i using Fin.cases <;> simp
    dsimp only; rw [this, F.as]; simp [sg]; /-> ⊢ os σ f.f y * (↑↑(Perm.sign p) * F.f (Fin.cons y x)) = ↑↑(Perm.sign p) * (os σ f.f y * F.f (Fin.cons y x)) -/ ring
lemma anF_hi (σ f) (F : V (n+1)) (x) : HI (fun y => os σ f.f y * F.f (Fin.cons y x)) ((anF σ f F).f x) := ((os_bi σ f).bd (F.bi.1.slice x)).hi
irreducible_def an (σ : Bool) : O →ₗ[ℝ] V (n+1) →ₗ[ℝ] V n := LinearMap.mk₂ ℝ (anF σ)
  (fun f g F => V.ext fun x => (anF_hi ..).eq ((anF_hi σ f F x).add (anF_hi σ g F x)) fun y => by unfold os; /-> ⊢ (if y.1 = σ then (f + g).f y.2 else 0) * F.f (Fin.cons y x) = (if y.1 = σ then f.f y.2 else 0) * F.f (Fin.cons y x) + (if y.1 = σ then g.f y.2 else 0) * F.f (Fin.cons y x) -/ split_ifs <;> simp [add_mul])
  (fun c f F => V.ext fun x => (anF_hi ..).eq ((anF_hi σ f F x).cm c) fun y => by unfold os; /-> ⊢ (if y.1 = σ then (c • f).f y.2 else 0) * F.f (Fin.cons y x) = c * ((if y.1 = σ then f.f y.2 else 0) * F.f (Fin.cons y x)) -/ split_ifs <;> simp [mul_assoc])
  (fun f F G => V.ext fun x => (anF_hi ..).eq ((anF_hi σ f F x).add (anF_hi σ f G x)) fun y => by simp [mul_add])
  (fun c f F => V.ext fun x => (anF_hi ..).eq ((anF_hi σ f F x).cm c) fun y => by simp; /-> ⊢ os σ f.f y * (c * F.f (Fin.cons y x)) = c * (os σ f.f y * F.f (Fin.cons y x)) -/ ring)
lemma an_hi (σ) (f : O) (F : V (n+1)) (x) : HI (fun y => os σ f y * F.f (Fin.cons y x)) ((an σ f F).f x) := by rw [an_def]; /-> ⊢ HI (fun y => os σ f.f y * F.f (Fin.cons y x)) ((((LinearMap.mk₂ ℝ (anF σ) ⋯ ⋯ ⋯ ⋯) f) F).f x) -/ exact anF_hi ..
lemma BI.cons {f : Om → ℝ} {F : (Fin n → Om) → ℝ} (a : BI f) (b : BI F) : BI fun x : Fin (n+1) → Om => f (x 0) * F (Fin.tail x) :=
  ⟨(a.1.comp (measurable_pi_apply 0)).mul (b.1.comp (by unfold Fin.tail; fun_prop)), (HI.cons.2 ((a.prod b).hi.of (fun _ => by simp) rfl)).1⟩
irreducible_def cr (σ : Bool) (f : O) (F : V n) : V (n+1) := (fa n)⁻¹ • asy _ ((os_bi σ f).cons F.bi)
lemma an_int (σ) (f : O) (G : V (n+1)) {F a} (h : BI F) (k : HI (fun x => F x * (an σ f G).f x) a) : HI (fun x : Fin (n+1) → Om => os σ f (x 0) * F (Fin.tail x) * G.f x) a := by
  have I := (((os_bi σ f).cons h).mul G.bi).hi
  --> I : HI (fun x => os σ f.f (x 0) * F (Fin.tail x) * G.f x) (∫ (x : Fin (n + 1) → Om), os σ f.f (x 0) * F (Fin.tail x) * G.f x)
  exact ⟨I.1, I.split.eq k fun x => (((an_hi σ f G x).cm _).of (fun y => by simp; ring) rfl).2⟩
lemma cr_l (σ f) (F : V n) (G) : ip (cr σ f F) G = ip F (an σ f G) := by
  simp only [cr_def, map_smul, LinearMap.smul_apply, smul_eq_mul]
  --> ⊢ (fa n)⁻¹ * (ip (asy (fun x => os σ f.f (x 0) * F.f (Fin.tail x)) ⋯)) G = (ip F) (((an σ) f) G)
  rw [← (asy_hi _ _ G).2, (an_int σ f G F.bi (ip_hi _ _)).2]; /-> ⊢ (fa n)⁻¹ * (fa n * (ip F) (((an σ) f) G)) = (ip F) (((an σ) f) G) -/ simp [(fa_pos n).ne']
lemma cr_r (σ f) (F : V n) (G) : ip G (cr σ f F) = ip (an σ f G) F := by rw [ip_c, cr_l, ip_c]
lemma cr_f (σ f) (F : V n) (x) : (cr σ f F).f x = ∑ i, sg (swap 0 i) * (os σ f (x i) * F.f (Fin.tail (x ∘ swap 0 i))) := by
  simp only [cr_def, V.smul_, asy, V.mk_]
  --> ⊢ (fa n)⁻¹ * ∑ x_1, sg x_1 * (os σ f.f ((x ∘ ⇑x_1) 0) * F.f (Fin.tail (x ∘ ⇑x_1))) = …
  rw [← Perm.decomposeFin.symm.sum_comp, Fintype.sum_prod_type, mul_sum]
  --> ⊢ ∑ i, (fa n)⁻¹ * ∑ y, sg (Perm.decomposeFin.symm (i, y)) * (os σ f.f ((x ∘ ⇑(Perm.decomposeFin.symm (i, y))) 0) * F.f (Fin.tail (x ∘ ⇑(Perm.decomposeFin.symm (i, y))))) = …
  refine sum_congr rfl fun i _ => ?_
  --> i : Fin n.succ;  x✝ : i ∈ univ
  --> ⊢ (fa n)⁻¹ * ∑ y, sg (Perm.decomposeFin.symm (i, y)) * (os σ f.f ((x ∘ ⇑(Perm.decomposeFin.symm (i, y))) 0) * F.f (Fin.tail (x ∘ ⇑(Perm.decomposeFin.symm (i, y))))) = sg (swap 0 i) * (os σ f.f (x i) * F.f (Fin.tail (x ∘ ⇑(swap 0 i))))
  rw [inv_mul_eq_iff_eq_mul₀ (fa_pos n).ne', sum_eq_card_nsmul (b := sg (swap 0 i) * (os σ f (x i) * F.f (Fin.tail (x ∘ swap 0 i))))]
  --> ⊢ #univ • (sg (swap 0 i) * …) = fa n * (sg (swap 0 i) * (os σ f.f (x i) * F.f (Fin.tail (x ∘ ⇑(swap 0 i)))))
  · simp [fa, Fintype.card_perm]
  --> ⊢ ∀ a ∈ univ, sg (Perm.decomposeFin.symm (i, a)) * (os σ f.f ((x ∘ ⇑(Perm.decomposeFin.symm (i, a))) 0) * F.f (Fin.tail (x ∘ ⇑(Perm.decomposeFin.symm (i, a))))) = …
  intro p _
  --> p : Perm (Fin n);  a✝ : p ∈ univ
  --> ⊢ sg (Perm.decomposeFin.symm (i, p)) * (os σ f.f ((x ∘ ⇑(Perm.decomposeFin.symm (i, p))) 0) * F.f (Fin.tail (x ∘ ⇑(Perm.decomposeFin.symm (i, p))))) = …
  have a : Fin.tail (x ∘ Perm.decomposeFin.symm (i,p)) = Fin.tail (x ∘ swap 0 i) ∘ p := by funext j; /-> j : Fin n  ⊢ Fin.tail (x ∘ ⇑(Perm.decomposeFin.symm (i, p))) j = (Fin.tail (x ∘ ⇑(swap 0 i)) ∘ ⇑p) j -/ simp [Fin.tail]
  have b : sg (Perm.decomposeFin.symm (i,p)) = sg (swap 0 i) * sg p := by simp [sg, Perm.sign_swap', eq_comm (a := i)]; /-> ⊢ ↑↑(if 0 = i then Perm.sign p else -Perm.sign p) = ↑↑(if 0 = i then 1 else -1) * ↑↑(Perm.sign p) -/ split_ifs <;> simp
  rw [a, b, F.as]; simp only [Function.comp_apply, Perm.decomposeFin_symm_apply_zero]
  --> ⊢ sg (swap 0 i) * sg p * (os σ f.f (x i) * (sg p * F.f (Fin.tail (x ∘ ⇑(swap 0 i))))) = …
  linear_combination sg (swap 0 i) * (os σ f (x i) * F.f (Fin.tail (x ∘ swap 0 i))) * sg_sq p
lemma os_mul (σ τ) (f g : O) (y) : os σ f y * os τ g y = if σ = τ then os σ (f*g).f y else 0 := by
  unfold os; /-> ⊢ ((if y.1 = σ then f.f y.2 else 0) * if y.1 = τ then g.f y.2 else 0) = if σ = τ then if y.1 = σ then (f * g).f y.2 else 0 else 0 -/ split_ifs <;> simp_all
lemma car (σ τ f g) (F : V (n+1)) : an σ f (cr τ g F) = (if σ = τ then Sv f g else 0) • F - cr τ g (an σ f F) := by
  ext x
  --> x : Fin (n + 1) → Om
  --> ⊢ (((an σ) f) (cr τ g F)).f x = ((if σ = τ then (Sv f) g else 0) • F - cr τ g (((an σ) f) F)).f x
  have I : HI (fun y => os σ f y * os τ g y) (if σ = τ then Sv f g else 0) := by
    simp only [os_mul]; split_ifs; /-> h✝ : σ = τ  ⊢ HI (fun y => os σ (f * g).f y) ((Sv f) g) -/ exacts [os_hi _ (It_hi _), .zero]
  rw [V.sub_, V.smul_, cr_f, mul_comm]
  --> ⊢ (((an σ) f) (cr τ g F)).f x = (F.f x * if σ = τ then (Sv f) g else 0) - ∑ i, sg (swap 0 i) * (os τ g.f (x i) * (((an σ) f) F).f (Fin.tail (x ∘ ⇑(swap 0 i))))
  refine (an_hi ..).eq ((I.cm _).sub (HI.sum _ fun i _ => ((an_hi ..).cm _).cm _)) fun y => ?_
  --> y : Om
  --> ⊢ os σ f.f y * (cr τ g F).f (Fin.cons y x) = F.f x * (os σ f.f y * os τ g.f y) - ∑ i, sg (swap 0 i) * (os τ g.f (x i) * (os σ f.f y * F.f (Fin.cons y (Fin.tail (x ∘ ⇑(swap 0 i))))))
  rw [cr_f, Fin.sum_univ_succ, mul_add, sub_eq_add_neg, mul_sum, ← sum_neg_distrib]
  --> ⊢ os σ f.f y * (sg (swap 0 0) * (os τ g.f (Fin.cons y x 0) * F.f (Fin.tail (Fin.cons y x ∘ ⇑(swap 0 0))))) + ∑ i, os σ f.f y * (sg (swap 0 i.succ) * (os τ g.f (Fin.cons y x i.succ) * F.f (Fin.tail (Fin.cons y x ∘ ⇑(swap 0 i.succ))))) = F.f x * (os σ f.f y * os τ g.f y) + ∑ x_1, -(sg (swap 0 x_1) * (os τ g.f (x x_1) * (os σ f.f y * F.f (Fin.cons y (Fin.tail (x ∘ ⇑(swap 0 x_1)))))))
  congr 1
  --> ⊢ … = F.f x * (os σ f.f y * os τ g.f y)
  · simp [sg]; /-> ⊢ os σ f.f y * (os τ g.f y * F.f x) = F.f x * (os σ f.f y * os τ g.f y) -/ ring
  --> ⊢ ∑ i, os σ f.f y * (sg (swap 0 i.succ) * (os τ g.f (Fin.cons y x i.succ) * F.f (Fin.tail (Fin.cons y x ∘ ⇑(swap 0 i.succ))))) = ∑ x_1, -(sg (swap 0 x_1) * (os τ g.f (x x_1) * (os σ f.f y * F.f (Fin.cons y (Fin.tail (x ∘ ⇑(swap 0 x_1)))))))
  refine sum_congr rfl fun i _ => ?_
  --> i : Fin (n + 1);  x✝ : i ∈ univ
  --> ⊢ … = -(sg (swap 0 i) * (os τ g.f (x i) * (os σ f.f y * F.f (Fin.cons y (Fin.tail (x ∘ ⇑(swap 0 i)))))))
  have : Fin.tail ((Fin.cons y x : Fin (n+2) → Om) ∘ swap 0 i.succ) = Fin.cons y (Fin.tail (x ∘ swap 0 i)) ∘ swap 0 i := by
    rw [← Fin.update_cons_zero (x := (x ∘ swap 0 i) 0) (p := Fin.tail (x ∘ swap 0 i)), Fin.cons_self_tail]
    --> ⊢ Fin.tail (Fin.cons y x ∘ ⇑(swap 0 i.succ)) = Function.update (x ∘ ⇑(swap 0 i)) 0 y ∘ ⇑(swap 0 i)
    funext j; by_cases h : j = i
    --> j : Fin (n + 1);  h : j = i
    --> ⊢ Fin.tail (Fin.cons y x ∘ ⇑(swap 0 i.succ)) j = (Function.update (x ∘ ⇑(swap 0 i)) 0 y ∘ ⇑(swap 0 i)) j
    · simp [h, Fin.tail]
    --> j : Fin (n + 1);  h : ¬j = i
    --> ⊢ Fin.tail (Fin.cons y x ∘ ⇑(swap 0 i.succ)) j = (Function.update (x ∘ ⇑(swap 0 i)) 0 y ∘ ⇑(swap 0 i)) j
    · simp [Fin.tail, swap_apply_of_ne_of_ne (Fin.succ_ne_zero j) (mt Fin.succ_inj.1 h), Function.update_apply, swap_apply_eq_iff, h]
  rw [this, F.as, sg_swap 0 i.succ, if_neg (Fin.succ_ne_zero i).symm, Fin.cons_succ]; /-> ⊢ os σ f.f y * (-1 * (os τ g.f (x i) * (sg (swap 0 i) * …))) = -(sg (swap 0 i) * (os τ g.f (x i) * (os σ f.f y * F.f (Fin.cons y (Fin.tail (x ∘ ⇑(swap 0 i))))))) -/ ring
lemma an_an (σ τ f g) (F : V (n+2)) : an σ f (an τ g F) = -an τ g (an σ f F) := by
  ext x
  --> x : Fin n → Om  ⊢ (((an σ) f) (((an τ) g) F)).f x = (-((an τ) g) (((an σ) f) F)).f x
  simp only [V.neg_, ← (an_hi ..).2, ← integral_const_mul, ← integral_neg]
  --> ⊢ ∫ (x_1 : Om) (a : Om), os σ f.f x_1 * (os τ g.f a * F.f (Fin.cons a (Fin.cons x_1 x))) = ∫ (a : Om) (a_1 : Om), -(os τ g.f a * (os σ f.f a_1 * F.f (Fin.cons a_1 (Fin.cons a x))))
  rw [integral_integral_swap]
  --> ⊢ ∫ (y : Om) (x_1 : Om), os σ f.f x_1 * (os τ g.f y * F.f (Fin.cons y (Fin.cons x_1 x))) = …
  · congr 1; funext y; congr 1; funext z
    --> y z : Om
    --> ⊢ os σ f.f z * (os τ g.f y * F.f (Fin.cons y (Fin.cons z x))) = -(os τ g.f y * (os σ f.f z * F.f (Fin.cons z (Fin.cons y x))))
    have : (Fin.cons y (Fin.cons z x) : Fin (n+2) → Om) = Fin.cons z (Fin.cons y x) ∘ swap 0 1 := by
      funext i; refine Fin.cases (by simp) (Fin.cases (by simp) fun j => ?_) i
      --> i : Fin (n + 1 + 1);  j : Fin n
      --> ⊢ Fin.cons y (Fin.cons z x) j.succ.succ = (Fin.cons z (Fin.cons y x) ∘ ⇑(swap 0 1)) j.succ.succ
      rw [Function.comp_apply, swap_apply_of_ne_of_ne (Fin.succ_ne_zero _) (Fin.succ_succ_ne_one j)]; /-> ⊢ Fin.cons y (Fin.cons z x) j.succ.succ = Fin.cons z (Fin.cons y x) j.succ.succ -/ simp
    rw [this, F.as]; simp [sg_swap]; /-> ⊢ os σ f.f z * (os τ g.f y * F.f (Fin.cons z (Fin.cons y x))) = os τ g.f y * … -/ ring
  --> ⊢ Integrable (Function.uncurry fun x_1 a => …) (volume.prod volume)
  · refine ((((os_bi σ f).prod (os_bi τ g)).bd (F.bi.1.comp (h := fun z : Om × Om => Fin.cons z.2 (Fin.cons z.1 x)) ?_)).hi.of (fun z => (mul_assoc ..).symm) rfl).1
    --> ⊢ Measurable fun z => Fin.cons z.2 (Fin.cons z.1 x)
    exact consMP.2.measurable.comp (measurable_snd.prodMk (consMP.2.measurable.comp (measurable_fst.prodMk measurable_const)))
def Mg (g : O) (F : V n) : V n := .mk (fun x => (∑ i, g (x i).2) * F.f x) ((Bd.sum _ fun i => g.bd.comp (by fun_prop)).bi F.bi) fun p x => by
  --> ⊢ (fun x => (∑ i, g.f (x i).2) * F.f x) (x ∘ ⇑p) = sg p * (fun x => (∑ i, g.f (x i).2) * F.f x) x
  simp only [F.as p x, Function.comp_apply, Equiv.sum_comp p fun i => g (x i).2]; /-> ⊢ (∑ i, g.f (x i).2) * (sg p * F.f x) = sg p * ((∑ i, g.f (x i).2) * F.f x) -/ ring
@[simp] lemma Mg_ (g) (F : V n) (x) : (Mg g F).f x = (∑ i, g (x i).2) * F.f x := rfl
lemma Mg_c (g) (F G : V n) : ip (Mg g F) G = ip (Mg g G) F := (ipN ..).eq (ipN ..) fun x => mul_right_comm ..
lemma an_Mg (σ f g) (F : V (n+1)) : an σ f (Mg g F) = an σ (g*f) F + Mg g (an σ f F) := V.ext fun x =>
  (an_hi ..).eq ((an_hi σ (g*f) F x).add ((an_hi σ f F x).cm (∑ i, g (x i).2))) fun y => by
    --> ⊢ os σ f.f y * (Mg g F).f (Fin.cons y x) = os σ (g * f).f y * F.f (Fin.cons y x) + (∑ i, g.f (x i).2) * (os σ f.f y * F.f (Fin.cons y x))
    unfold os; split_ifs <;> simp [Fin.sum_univ_succ]; /-> h✝ : y.1 = σ  ⊢ f.f y.2 * ((g.f y.2 + ∑ x_1, g.f (x x_1).2) * F.f (Fin.cons y x)) = g.f y.2 * f.f y.2 * F.f (Fin.cons y x) + (∑ x_1, g.f (x x_1).2) * (f.f y.2 * F.f (Fin.cons y x)) -/ ring
variable (P : V (n+2))
def aa (σ τ : Bool) (p q : O) : V n := an τ q (an σ p P)
def g1 (p q : O) : ℝ := ∑ σ, ip (an σ p P) (an σ q P)
def g2 (p q r s : O) : ℝ := ∑ σ, ∑ τ, ip (aa P σ τ p q) (aa P σ τ r s)
lemma g1_c (p q) : g1 P p q = g1 P q p := sum_congr rfl fun _ _ => ip_c ..
lemma ip_cc (σ τ f g) (F G : V (n+1)) : ip (cr σ f F) (cr τ g G) = (if σ = τ then Sv f g else 0) * ip F G - ip (an τ g F) (an σ f G) := by
  rw [cr_l, car, map_sub, map_smul, cr_r]; /-> ⊢ (if σ = τ then (Sv f) g else 0) • (ip F) G - (ip (((an τ) g) F)) (((an σ) f) G) = … -/ rfl
lemma hole (p) : g1 P p p ≤ 2 * Sv p p * ip P P := by
  have a := fun σ => ip_p (cr σ p P)
  --> a : ∀ (σ : Bool), 0 ≤ (ip (cr σ p P)) (cr σ p P)
  simp only [ip_cc, if_true] at a; simp only [g1, Fintype.sum_bool]; /-> a : ∀ (σ : Bool), 0 ≤ (Sv p) p * (ip P) P - (ip (((an σ) p) P)) (((an σ) p) P)  ⊢ (ip (((an true) p) P)) (((an true) p) P) + (ip (((an false) p) P)) (((an false) p) P) ≤ 2 * (Sv p) p * (ip P) P -/ linarith [a true, a false]
def Eo (σ τ : Bool) (p q : O) := cr σ p (an τ q P)
def Es (p q : O) := Eo P true true p q + Eo P false false p q
lemma Es_1 (p q) : ip P (Es P p q) = g1 P p q := by simp [Es, Eo, cr_r, g1]
lemma Es_2 (p q r s) : ip (Es P p q) (Es P r s) = Sv p r * g1 P q s + g2 P q r p s := by
  simp [Es, Eo, ip_cc, g1, g2, aa, an_an _ _ p s]; ring
lemma Et_2 (p q r s) : ip (Eo P true true p q - Eo P false false p q) (Eo P true true r s - Eo P false false r s)
    + 2 * ip (Eo P true false p q) (Eo P true false r s) + 2 * ip (Eo P false true p q) (Eo P false true r s)
    = 3 * Sv p r * g1 P q s - 2 * g2 P q r s p - g2 P q r p s := by
  simp [Eo, ip_cc, g1, g2, aa, an_an _ _ p s]; ring
lemma Q_2 (p q r s) : ∑ σ, ∑ τ, ip (cr σ p (cr τ q P)) (cr σ r (cr τ s P)) = (4 * Sv p r * Sv q s - 2 * Sv p s * Sv q r) * ip P P
    - 2 * Sv p r * g1 P q s - 2 * Sv q s * g1 P p r + Sv p s * g1 P q r + Sv q r * g1 P p s + g2 P r s p q := by
  simp only [ip_cc, car, map_sub, map_smul, LinearMap.sub_apply, LinearMap.smul_apply]
  rw [g1_c P q s, g1_c P p r, g1_c P q r, g1_c P p s]
  simp [cr_l, cr_r, g1, g2, aa, Sv_c r q]; ring
lemma Es_M (g p q) : ip (Mg g P) (Es P p q) - ip (Mg g P) (Es P q p) = g1 P (g*p) q - g1 P (g*q) p := by
  simp [Es, Eo, cr_r, an_Mg, g1, Mg_c g (an _ p P)]; ring
end
noncomputable section
open MeasureTheory Finset Real Equiv
variable {n : ℕ}
def Vn (x : Space) : ℝ := (nuclei.map fun n => n.1 / ‖x - n.2‖).sum
lemma Vn_int {f} (h : BI f) : Integrable fun x => Vn x * f x := by
  unfold Vn; induction nuclei with
  --> ⊢ Integrable (fun x => (List.map (fun n => n.1 / ‖x - n.2‖) []).sum * f x) volume
  | nil => simp
  --> a : ℝ × Space;  l : List (ℝ × Space)
  --> k : Integrable (fun x => (List.map (fun n => n.1 / ‖x - n.2‖) l).sum * f x) volume
  --> ⊢ Integrable (fun x => (List.map (fun n => n.1 / ‖x - n.2‖) (a :: l)).sum * f x) volume
  | cons a l k => exact ((((hi (h.nuc a.2)).cm a.1).add (hi k)).of (fun x => by simp; ring) rfl).1
def Vl := Wt Vn fun f => Vn_int f.bi
lemma Vl_hi (f : O) : HI (fun x => Vn x * f x) (Vl f) := hi (Vn_int f.bi)
def hh : BF O := (1/2:ℝ) • Tv - (LinearMap.mul ℝ O).compr₂ Vl
lemma hh_eq (f g) : hh f g = 1/2 * Tv f g - Vl (f*g) := rfl
lemma perm2 {i j : Fin (n+2)} (h : i ≠ j) : ∃ p : Perm (Fin (n+2)), p 0 = i ∧ p 1 = j := by
  refine ⟨swap 0 i * swap 1 (swap 0 i j), ?_, by simp⟩
  rw [Perm.mul_apply, swap_apply_of_ne_of_ne (x := 0) (by simp) (by rw [Ne, eq_comm, swap_apply_eq_iff]; simpa using h.symm)]; simp
lemma hi1 {w : Space → ℝ} {f : Fin (n+1) → Space → ℝ} (h : ∀ i, Integrable (f i)) (i) {a} (k : HI w a) :
    HI (fun x : Fin (n+1) → Space => w (x i) * ∏ j ∈ univ.erase i, f j (x j)) (a * ∏ j ∈ univ.erase i, ∫ y, f j y) := by
  refine (HI.pi (f := Function.update f i w) fun j => by by_cases e : j = i <;> simp [e, h, k.1]).of (fun x => ?_) ?_ <;>
  · rw [← mul_prod_erase _ _ (mem_univ i)]; congr 1
    · simp [k.2]
    · exact prod_congr rfl fun j m => by simp [ne_of_mem_erase m]
lemma hi2 {α} [MeasureSpace α] [SigmaFinite (volume : Measure α)] {w : α × α → ℝ} {F : (Fin n → α) → ℝ} {a b} (k : HI w a) (h : HI F b) :
    HI (fun x : Fin (n+2) → α => w (x 0, x 1) * F (Fin.tail (Fin.tail x))) (a*b) := by
  have m := ((MeasurePreserving.id (volume : Measure α)).prod (consMP (α := α) (n := n)).1).comp (measurePreserving_prodAssoc volume volume volume)
  --> m : MeasurePreserving ((Prod.map id fun p => Fin.cons p.1 p.2) ∘ ⇑MeasurableEquiv.prodAssoc) ((volume.prod volume).prod volume) (volume.prod volume)
  have e := ((MeasurableEmbedding.id (α := α)).prodMap (consMP (α := α) (n := n)).2).comp MeasurableEquiv.prodAssoc.measurableEmbedding
  --> e : MeasurableEmbedding ((Prod.map id fun p => Fin.cons p.1 p.2) ∘ ⇑MeasurableEquiv.prodAssoc)
  refine HI.cons.2 ⟨(m.integrable_comp_emb e).1 (k.1.mul_prod h.1), (m.integral_comp e _).symm.trans ?_⟩
  rw [← k.2, ← h.2]; exact integral_prod_mul w F
lemma hi2' {w : Space × Space → ℝ} {f : Fin (n+2) → Space → ℝ} (h : ∀ i, Integrable (f i)) {i j} (e : i ≠ j) {a} (k : HI w a) :
    HI (fun x : Fin (n+2) → Space => w (x i, x j) * ∏ l ∈ (univ.erase i).erase j, f l (x l)) (a * ∏ l ∈ (univ.erase i).erase j, ∫ y, f l y) := by
  obtain ⟨p, rfl, rfl⟩ := perm2 e
  --> p : Perm (Fin (n + 2));  e : p 0 ≠ p 1
  --> ⊢ HI (fun x => w (x (p 0), x (p 1)) * ∏ l ∈ (univ.erase (p 0)).erase (p 1), f l (x l)) (a * ∏ l ∈ (univ.erase (p 0)).erase (p 1), ∫ (y : Space), f l y)
  have (g : Fin (n+2) → ℝ) : ∏ l ∈ (univ.erase (p 0)).erase (p 1), g l = ∏ l : Fin n, g (p l.succ.succ) := by
    rw [← Finset.prod_ite_mem_eq, ← Equiv.prod_comp p]; /-> ⊢ (∏ i, if p i ∈ (univ.erase (p 0)).erase (p 1) then g (p i) else 1) = ∏ l, g (p l.succ.succ) -/ simp [Fin.prod_univ_succ, Fin.succ_succ_ne_one]
  simp only [this]
  --> ⊢ HI (fun x => w (x (p 0), x (p 1)) * ∏ l, f (p l.succ.succ) (x (p l.succ.succ))) (a * ∏ l, ∫ (y : Space), f (p l.succ.succ) y)
  exact (hi2 k (HI.pi fun l : Fin n => h (p l.succ.succ))).perm p
lemma prod2 (g : Fin n → ℝ) {i j} (e : i ≠ j) : ∏ l, g l = g i * g j * ∏ l ∈ (univ.erase i).erase j, g l := by
  rw [mul_assoc, mul_prod_erase _ _ (by simp [e.symm]), mul_prod_erase _ _ (mem_univ _)]
lemma env {F w : (Fin n → Space) → ℝ} (c : Continuous F) (s : HasCompactSupport F) (h : Integrable fun x => w x * ∏ i, ng 1 0 (x i)) : Integrable fun x => w x * F x := by
  have p (x : Fin n → Space) : ∏ i, ng 1 0 (x i) ≠ 0 := (prod_pos fun _ _ => kk_pos one_pos _).ne'
  have : BI fun x => F x * (∏ i, ng 1 0 (x i))⁻¹ := .cs (c.mul (Continuous.inv₀ (by unfold ng; fun_prop) p)) s.mul_right
  exact ((hi (this.1.int h)).of (fun x => by have := p x; field_simp) rfl).1
section
variable {F : (Fin (n+2) → Space) → ℝ} (c : Continuous F) (s : HasCompactSupport F)
include c s
lemma cs_n (i) : Integrable fun x => Vn (x i) * F x := env c s
  ((hi1 (fun _ => (ng_bi one_pos 0).2) i (hi (Vn_int (ng_bi one_pos 0)))).of (fun x => by rw [← mul_prod_erase _ _ (mem_univ i), mul_assoc]) rfl).1
lemma cs_e {i j} (e : i ≠ j) : Integrable fun x => 1/‖x i - x j‖ * F x := env c s
  ((hi2' (fun _ => (ng_bi one_pos 0).2) e (ng_eri one_pos one_pos 0 0)).of (fun x => by rw [prod2 _ e]; ring) rfl).1
end
def zp (σ : Fin n → Bool) (x : Fin n → Space) : Fin n → Om := fun i => (σ i, x i)
lemma hi_zp {F : (Fin n → Om) → ℝ} {b : (Fin n → Bool) → ℝ} (h : ∀ σ, HI (fun x => F (zp σ x)) (b σ)) : HI F (∑ σ, b σ) := by
  have m := (volume_measurePreserving_arrowProdEquivProdArrow Bool Space (Fin n)).symm
  --> m : MeasurePreserving (⇑(MeasurableEquiv.arrowProdEquivProdArrow Bool Space (Fin n)).symm) volume volume
  have := hi_fin (F := fun z : (Fin n → Bool) × (Fin n → Space) => F (zp z.1 z.2)) (by simp [volume_pi]) h
  --> this : HI (fun z => F (zp z.1 z.2)) (∑ a, b a)
  exact ⟨(m.integrable_comp_emb (MeasurableEquiv.measurableEmbedding _)).1 this.1, (m.integral_comp' F).symm.trans this.2⟩
lemma V.sq (P : V n) (p : Perm (Fin n)) (x) : P.f (x ∘ p)^2 = P.f x^2 := by rw [P.as, mul_pow, pow_two (sg p)]; /-> ⊢ sg p * sg p * P.f x ^ 2 = P.f x ^ 2 -/ simp
lemma V.pair (P : V (n+2)) {w : Space → Space → ℝ} {a} (h : HI (fun x : Fin (n+2) → Om => w (x 0).2 (x 1).2 * P.f x^2) a) {i j} (e : i ≠ j) :
    HI (fun x : Fin (n+2) → Om => w (x i).2 (x j).2 * P.f x^2) a := by
  obtain ⟨p, rfl, rfl⟩ := perm2 e
  --> p : Perm (Fin (n + 2));  e : p 0 ≠ p 1  ⊢ HI (fun x => w (x (p 0)).2 (x (p 1)).2 * P.f x ^ 2) a
  exact (h.perm p).of (fun x => by rw [P.sq]; rfl) rfl
def s0 (i : Fin 19) : Bool := i.val < 10
lemma pauli_perm {ψ} (h : Pauli 10 ψ) (p : Perm (Fin 19)) (k : ∀ i, s0 (p i) = s0 i) (x) : ψ (x ∘ p) = sg p * ψ x := by
  induction' e : p.support.card using Nat.strong_induction_on with m ih generalizing p x
  --> m : ℕ
  --> ih : ∀ m_1 < m, ∀ (p : Perm (Fin 19)), (∀ (i : Fin 19), s0 (p i) = s0 i) → ∀ (x : Fin 19 → Space), #p.support = m_1 → ψ (x ∘ ⇑p) = sg p * ψ x
  --> e : #p.support = m
  by_cases o : p = 1
  --> o : p = 1
  · simp [o]
  --> o : ¬p = 1
  obtain ⟨i, hi⟩ : ∃ i, p i ≠ i := by by_contra! c; /-> c : ∀ (i : Fin 19), p i = i  ⊢ False -/ exact o (Equiv.ext c)
  have := ih _ (e ▸ Perm.card_support_swap_mul hi) (swap i (p i) * p) (fun j => by rw [Perm.mul_apply, apply_swap_eq_self (k i).symm, k]) (x ∘ swap i (p i)) rfl
  --> this : ψ ((x ∘ ⇑(swap i (p i))) ∘ ⇑(swap i (p i) * p)) = sg (swap i (p i) * p) * ψ (x ∘ ⇑(swap i (p i)))
  rw [h i (p i) hi.symm (by simpa [s0] using (k i).symm)] at this
  --> this : ψ ((x ∘ ⇑(swap i (p i))) ∘ ⇑(swap i (p i) * p)) = sg (swap i (p i) * p) * -ψ x
  simpa [Function.comp_def, sg_swap, hi.symm] using this
def pdN (ψ : (Fin n → Space) → ℝ) (i : Fin n) (k : Fin 3) (x : Fin n → Space) := fderiv ℝ ψ x (Pi.single i (ev k))
lemma pdN_eq {ψ : (Fin n → Space) → ℝ} (h : Differentiable ℝ ψ) (i k x) : pd k (fun y => ψ (Function.update x i y)) (x i) = pdN ψ i k x := by
  have := (h _).hasFDerivAt.comp (x i) (hasFDerivAt_update x (i := i) (x i))
  --> this : HasFDerivAt (ψ ∘ Function.update x i) (fderiv ℝ ψ (Function.update x i (x i)) ∘SL ContinuousLinearMap.pi (Pi.single i (ContinuousLinearMap.id ℝ Space))) (x i)
  rw [Function.comp_def] at this; rw [pd, this.fderiv]; simp [pdN]; congr 1; funext j; /-> this : HasFDerivAt (fun x_1 => ψ (Function.update x i x_1)) … (x i);  j : Fin n  ⊢ (Pi.single i (ContinuousLinearMap.id ℝ Space) j) (ev k) = Pi.single i (ev k) j -/ by_cases e : j = i <;> simp [e]
lemma upd_perm {α} (x : Fin n → α) (p : Perm (Fin n)) (i y) : Function.update (x ∘ p) i y = Function.update x (p i) y ∘ p :=
  (Function.update_comp_eq_of_injective x p.injective i y).symm
lemma pd_cm (k f x) (c : ℝ) : pd k (fun y => c * f y) x = c * pd k f x := by
  change fderiv ℝ (c • f) x _ = _; rw [fderiv_const_smul_field]; /-> ⊢ ((c • fderiv ℝ f) x) (ev k) = c * pd k f x -/ rfl
def edn (ψ : (Fin n → Space) → ℝ) (i x) := 1/2 * ∑ k, pdN ψ i k x^2 - Vn (x i) * ψ x^2
def En := nuclearRepulsion nuclei
lemma dens_eq (ψ x) : kinetic (molecule 19 10 nuclei).mass ψ x + (molecule 19 10 nuclei).potential x * ψ x^2
    = ∑ i, edn ψ i x + ∑ i, ∑ j ∈ Iio i, 1/‖x i - x j‖ * ψ x^2 + En * ψ x^2 := by
  simp only [kinetic, molecule, coulomb, edn, pdN, Vn, En, sum_sub_distrib, ← sum_mul, ← mul_sum, ← sum_div]; ring
lemma cs_sq {ψ : (Fin n → Space) → ℝ} (s : HasCompactSupport ψ) : HasCompactSupport fun x => ψ x^2 := s.comp_left (g := fun t => t^2) (by simp)
lemma dens_int {ψ : (Fin (n+2) → Space) → ℝ} (c : ContDiff ℝ (⊤:ℕ∞) ψ) (s : HasCompactSupport ψ) (i) : Integrable (edn ψ i) :=
  ((BI.sum _ fun k => (BI.cs ((c.continuous_fderiv (by simp)).clm_apply continuous_const) (s.fderiv_apply ℝ _)).sq).cm _).2.sub (cs_n (c.continuous.pow 2) (cs_sq s) i)
lemma tri_perm (f : Fin n → Fin n → ℝ) (s : ∀ i j, f i j = f j i) (p : Perm (Fin n)) : ∑ i, ∑ j ∈ Iio i, f (p i) (p j) = (∑ i, ∑ j, f i j - ∑ i, f i i)/2 := by
  rw [← Equiv.sum_comp p (fun i => f i i), ← Equiv.sum_comp p (fun i => ∑ j, f i j), sum_congr rfl fun i _ => (Equiv.sum_comp p (f (p i))).symm]
  --> ⊢ ∑ i, ∑ j < i, f (p i) (p j) = (∑ i, ∑ i_1, f (p i) (p i_1) - ∑ i, f (p i) (p i)) / 2
  have a : ∑ i, ∑ j, f (p i) (p j) = ∑ i, ∑ j, ((if j < i then f (p i) (p j) else 0) + (if i < j then f (p j) (p i) else 0) + if i = j then f (p i) (p j) else 0) :=
    sum_congr rfl fun i _ => sum_congr rfl fun j _ => by rw [s (p j)]; /-> i : Fin n;  x✝¹ : i ∈ univ;  j : Fin n;  x✝ : j ∈ univ  ⊢ f (p i) (p j) = ((if j < i then f (p i) (p j) else 0) + if i < j then f (p i) (p j) else 0) + if i = j then f (p i) (p j) else 0 -/ split_ifs <;> first | omega | simp
  simp only [sum_add_distrib] at a
  --> a : ∑ i, ∑ j, f (p i) (p j) = ((∑ x, ∑ x_1, if x_1 < x then f (p x) (p x_1) else 0) + ∑ x, ∑ x_1, if x < x_1 then f (p x_1) (p x) else 0) + ∑ x, ∑ x_1, if x = x_1 then f (p x) (p x_1) else 0
  rw [sum_comm (f := fun i j => if i < j then f (p j) (p i) else 0)] at a
  --> a : ∑ i, ∑ j, f (p i) (p j) = (… + ∑ y, ∑ x, if x < y then f (p y) (p x) else 0) + …
  simp only [sum_ite_eq, mem_univ, if_true] at a
  --> a : ∑ i, ∑ j, f (p i) (p j) = (… + ∑ x, ∑ x_1, if x_1 < x then f (p x) (p x_1) else 0) + ∑ x, f (p x) (p x)
  simp only [← sum_filter, filter_gt_eq_Iio] at a; /-> a : ∑ i, ∑ j, f (p i) (p j) = ∑ x, ∑ x_1 < x, f (p x) (p x_1) + ∑ x, ∑ x_1 < x, f (p x) (p x_1) + ∑ x, f (p x) (p x) -/ linarith
def Good (P : V (n+1)) (sl : (Fin n → Om) → Bool → O) := ∀ x σ y, sl x σ y = P.f (Fin.cons (σ,y) x)
lemma lift {ψ : (Fin n → Space) → ℝ} (t : Fin n → Bool) (c : BI ψ) (h : ∀ p : Perm (Fin n), (∀ i, t (p i) = t i) → ∀ x, ψ (x ∘ p) = sg p * ψ x) :
    ∃ P : V n, ∀ σ, ∃ (c : ℝ) (p : Perm (Fin n)), (σ = t → c ≠ 0) ∧ ∀ x, P.f (zp σ x) = c * ψ (x ∘ p) := by
  let u (σ : Fin n → Bool) : ℝ := if σ = t then 1 else 0
  have b : BI fun x : Fin n → Om => u (fun i => (x i).1) * ψ fun i => (x i).2 :=
    ⟨(Bd.comp (f := u) ⟨.of_discrete, 1, fun σ => by simp only [u]; split_ifs <;> simp⟩ (by fun_prop)).mul (c.1.comp (by fun_prop)), (hi_zp fun σ => (c.cm (u σ)).hi).1⟩
  have z (σ x) : (asy _ b).f (zp σ x) = ∑ p : Perm (Fin n), sg p * (u (σ ∘ p) * ψ (x ∘ p)) := rfl
  --> z : ∀ (σ : Fin n → Bool) (x : Fin n → Space), (asy (fun x => (u fun i => (x i).1) * ψ fun i => (x i).2) b).f (zp σ x) = ∑ p, sg p * (u (σ ∘ ⇑p) * ψ (x ∘ ⇑p))
  refine ⟨asy _ b, fun σ => ?_⟩
  --> σ : Fin n → Bool
  --> ⊢ ∃ c p, (σ = t → c ≠ 0) ∧ ∀ (x : Fin n → Space), (asy (fun x => (u fun i => (x i).1) * ψ fun i => (x i).2) b).f (zp σ x) = c * ψ (x ∘ ⇑p)
  by_cases e : ∃ p : Perm (Fin n), σ ∘ p = t
  --> e : ∃ p, σ ∘ ⇑p = t
  · obtain ⟨p, e⟩ := e
    --> p : Perm (Fin n);  e : σ ∘ ⇑p = t
    refine ⟨sg p * ∑ q : Perm (Fin n), u (t ∘ q), p, fun _ => mul_ne_zero (left_ne_zero_of_mul_eq_one (sg_sq p)) (sum_pos' (fun _ _ => by positivity) ⟨1, mem_univ _, by simp [u]⟩).ne', fun x => ?_⟩
    --> x : Fin n → Space  ⊢ … = (sg p * ∑ q, u (t ∘ ⇑q)) * ψ (x ∘ ⇑p)
    rw [z, mul_sum, sum_mul, ← Equiv.sum_comp (Equiv.mulLeft p)]
    --> ⊢ ∑ i, sg ((Equiv.mulLeft p) i) * (u (σ ∘ ⇑((Equiv.mulLeft p) i)) * ψ (x ∘ ⇑((Equiv.mulLeft p) i))) = ∑ i, sg p * u (t ∘ ⇑i) * ψ (x ∘ ⇑p)
    refine sum_congr rfl fun q _ => ?_
    --> q : Perm (Fin n);  x✝ : q ∈ univ
    --> ⊢ sg ((Equiv.mulLeft p) q) * (u (σ ∘ ⇑((Equiv.mulLeft p) q)) * ψ (x ∘ ⇑((Equiv.mulLeft p) q))) = sg p * u (t ∘ ⇑q) * ψ (x ∘ ⇑p)
    simp only [coe_mulLeft, sg_mul, Perm.coe_mul, ← Function.comp_assoc, e, u]
    --> ⊢ sg p * sg q * ((if t ∘ ⇑q = t then 1 else 0) * ψ ((x ∘ ⇑p) ∘ ⇑q)) = (sg p * if t ∘ ⇑q = t then 1 else 0) * ψ (x ∘ ⇑p)
    split_ifs with k
    --> k : t ∘ ⇑q = t  ⊢ sg p * sg q * (1 * ψ ((x ∘ ⇑p) ∘ ⇑q)) = sg p * 1 * ψ (x ∘ ⇑p)
    · rw [h q (congrFun k)]; /-> ⊢ sg p * sg q * (1 * (sg q * ψ (x ∘ ⇑p))) = sg p * 1 * ψ (x ∘ ⇑p) -/ linear_combination sg p * ψ (x ∘ p) * sg_sq q
    --> k : ¬t ∘ ⇑q = t  ⊢ sg p * sg q * (0 * ψ ((x ∘ ⇑p) ∘ ⇑q)) = sg p * 0 * ψ (x ∘ ⇑p)
    · simp
  --> e : ¬∃ p, σ ∘ ⇑p = t
  · exact ⟨0, 1, fun k => (e ⟨1, k⟩).elim, fun x => by push Not at e; rw [z]; /-> x : Fin n → Space;  e : ∀ (p : Perm (Fin n)), σ ∘ ⇑p ≠ t  ⊢ ∑ p, sg p * (u (σ ∘ ⇑p) * ψ (x ∘ ⇑p)) = 0 * ψ (x ∘ ⇑1) -/ simp [u, e]⟩
lemma reduce {L : ℝ} (H : ∀ (P : V 19) sl a b, Good P sl → HN (fun x => ∑ σ, hh (sl x σ) (sl x σ)) a →
    HI (fun x : Fin 19 → Om => 1/‖(x 0).2 - (x 1).2‖ * P.f x^2) (fa 17 * b) → (L - En) * ip P P ≤ a + b/2)
    (ψ) (h : (molecule 19 10 nuclei).IsState ψ) : L ≤ (molecule 19 10 nuclei).energy ψ := by
  obtain ⟨c, s, pa, nr⟩ := h
  --> c : ContDiff ℝ (↑⊤) ψ;  s : HasCompactSupport ψ;  pa : (molecule 19 10 nuclei).Allowed ψ
  --> nr : ∫ (x : Fin 19 → Space), ψ x ^ 2 = 1
  have b := BI.cs c.continuous s
  --> b : BI ψ
  obtain ⟨P, hP⟩ := lift s0 b (pauli_perm pa)
  --> P : V 19
  --> hP : ∀ (σ : Fin 19 → Bool), ∃ c p, (σ = s0 → c ≠ 0) ∧ ∀ (x : Fin 19 → Space), P.f (zp σ x) = c * ψ (x ∘ ⇑p)
  choose C p C0 hP using hP
  --> C : (Fin 19 → Bool) → ℝ;  p : (Fin 19 → Bool) → Perm (Fin 19)
  --> C0 : ∀ (σ : Fin 19 → Bool), σ = s0 → C σ ≠ 0
  --> hP : ∀ (σ : Fin 19 → Bool) (x : Fin 19 → Space), P.f (zp σ x) = C σ * ψ (x ∘ ⇑(p σ))
  let D (i) (x : Fin 19 → Om) := 1/2 * ∑ k, pd k (fun y => P.f (Function.update x i ((x i).1, y))) (x i).2^2 - Vn (x i).2 * P.f x^2
  have Z (σ x i y) : Function.update (zp (n := 19) σ x) i (σ i, y) = zp σ (Function.update x i y) := by
    funext j; /-> j : Fin 19  ⊢ Function.update (zp σ x) i (σ i, y) j = zp σ (Function.update x i y) j -/ by_cases e : j = i <;> simp [zp, e]
  have D1 (σ x i) : D (p σ i) (zp σ x) = C σ^2 * edn ψ i (x ∘ p σ) := by
    simp only [D, show ∀ i, zp σ x i = (σ i, x i) from fun _ => rfl, Z, hP, pd_cm, edn, ← pdN_eq (c.differentiable (by simp)), upd_perm, Function.comp_apply, Fin.sum_univ_three]; ring
  have D2 (q : Perm (Fin 19)) (x i) : D i (x ∘ q) = D (q i) x := by
    simp only [D, upd_perm, P.as q, pd_cm, mul_pow, pow_two (sg q), sg_sq, one_mul, Function.comp_apply]
  obtain ⟨a, A⟩ : ∃ a, HI (D 0) a := ⟨_, hi_zp fun σ => (((hi (dens_int c s ((p σ).symm 0))).perm (p σ)).cm (C σ^2)).of (fun x => by rw [← D1]; simp) rfl⟩
  have ce {i j} (e : i ≠ j) := hi (cs_e (F := fun x => ψ x^2) (c.continuous.pow 2) (cs_sq s) e)
  --> ce : ∀ {i j : Fin (17 + 2)}, i ≠ j → HI (fun x => 1 / ‖x i - x j‖ * ψ x ^ 2) (∫ (x : Fin (17 + 2) → Space), 1 / ‖x i - x j‖ * ψ x ^ 2)
  obtain ⟨e, B⟩ : ∃ e, HI (fun x : Fin 19 → Om => 1/‖(x 0).2 - (x 1).2‖ * P.f x^2) e := ⟨_, hi_zp fun σ =>
    (((ce (i := (p σ).symm 0) (j := (p σ).symm 1) (by simp)).perm (p σ)).cm (C σ^2)).of (fun x => by rw [hP]; simp [zp]; ring) rfl⟩
  have E0 := ((HI.sum univ fun i _ => hi (dens_int c s i)).add (HI.sum univ fun i _ => HI.sum (Iio i) fun j m => ce (mem_Iio.1 m).ne'))
  --> E0 : HI (fun x => ∑ i, edn ψ i x + ∑ i, ∑ i_1 < i, 1 / ‖x i - x i_1‖ * ψ x ^ 2) ((∑ i, ∫ (x : Fin (17 + 2) → Space), edn ψ i x) + ∑ i, ∑ i_1 < i, ∫ (x : Fin (17 + 2) → Space), 1 / ‖x i - x i_1‖ * ψ x ^ 2)
  have N : HI (fun x => ψ x^2) 1 := ⟨b.sq.2, nr⟩
  rw [Particles.energy, ((E0.add (N.cm En)).of (dens_eq ψ) rfl).2]
  --> ⊢ L ≤ ((∑ i, ∫ (x : Fin (17 + 2) → Space), edn ψ i x) + ∑ i, ∑ i_1 < i, ∫ (x : Fin (17 + 2) → Space), 1 / ‖x i - x i_1‖ * ψ x ^ 2) + En * 1
  generalize (∑ i, ∫ x, edn ψ i x) + _ = E at E0 ⊢
  --> E : ℝ;  E0 : HI (fun x => ∑ i, edn ψ i x + ∑ i, ∑ i_1 < i, 1 / ‖x i - x i_1‖ * ψ x ^ 2) E
  --> ⊢ L ≤ E + En * 1
  have T := ((HI.sum univ fun i _ => A.perm (swap 0 i)).add (HI.sum univ fun i _ => HI.sum (Iio i) fun j m => P.pair (w := fun x y => 1/‖x-y‖) B (mem_Iio.1 m).ne')).eq
    (hi_zp fun σ => ((E0.perm (p σ)).cm (C σ^2)).of (fun x => by
      --> σ : Fin 19 → Bool;  x : Fin (17 + 2) → Space
      --> ⊢ ∑ i, D 0 (zp σ x ∘ ⇑(swap 0 i)) + ∑ i, ∑ i_1 < i, 1 / ‖(zp σ x i).2 - (zp σ x i_1).2‖ * P.f (zp σ x) ^ 2 = C σ ^ 2 * (∑ i, edn ψ i (x ∘ ⇑(p σ)) + ∑ i, ∑ i_1 < i, 1 / ‖(x ∘ ⇑(p σ)) i - (x ∘ ⇑(p σ)) i_1‖ * ψ (x ∘ ⇑(p σ)) ^ 2)
      have u := tri_perm (fun i j => 1/‖x i - x j‖) (by simp [norm_sub_rev])
      --> u : ∀ (p : Perm (Fin (17 + 2))), ∑ i, ∑ j < i, 1 / ‖x (p i) - x (p j)‖ = (∑ i, ∑ j, 1 / ‖x i - x j‖ - ∑ i, 1 / ‖x i - x i‖) / 2
      simp only [D2, swap_apply_left]
      --> ⊢ ∑ x_1, D x_1 (zp σ x) + … = …
      rw [← Equiv.sum_comp (p σ) (fun i => D i (zp σ x))]
      --> ⊢ ∑ i, D ((p σ) i) (zp σ x) + … = …
      simp only [D1, hP, ← sum_mul, ← mul_sum, Function.comp_apply]
      --> ⊢ C σ ^ 2 * ∑ i, edn ψ i (x ∘ ⇑(p σ)) + (∑ i, ∑ i_1 < i, 1 / ‖(zp σ x i).2 - (zp σ x i_1).2‖) * (C σ * ψ (x ∘ ⇑(p σ))) ^ 2 = C σ ^ 2 * (∑ i, edn ψ i (x ∘ ⇑(p σ)) + (∑ i, ∑ i_1 < i, 1 / ‖x ((p σ) i) - x ((p σ) i_1)‖) * ψ (x ∘ ⇑(p σ)) ^ 2)
      rw [u, ← u 1]; simp only [zp, Perm.one_apply]; ring) rfl) fun _ => rfl
  --> T : ∑ i, a + ∑ i, ∑ i < i, e = ∑ σ, C σ ^ 2 * E
  have M := (ip_hi P P).eq (hi_zp fun σ => ((N.perm (p σ)).cm (C σ^2)).of (fun x => by rw [hP]; ring) rfl) fun _ => rfl
  --> M : fa 19 * (ip P) P = ∑ σ, C σ ^ 2 * 1
  have sm (x : Fin 18 → Om) (σ) : Sm fun y => P.f (Fin.cons (σ,y) x) := by
    have (y : Space) : (Fin.cons (σ,y) x : Fin 19 → Om) = zp (Fin.cons σ fun i => (x i).1) (Function.update (Fin.cons 0 fun i => (x i).2) 0 y) := by
      funext i; /-> i : Fin (18 + 1)  ⊢ Fin.cons (σ, y) x i = zp (Fin.cons σ fun i => (x i).1) (Function.update (Fin.cons 0 fun i => (x i).2) 0 y) i -/ cases i using Fin.cases <;> simp [zp]
    simp only [this, hP, Function.update_comp_equiv]
    --> ⊢ Sm fun y => C (Fin.cons σ fun i => (x i).1) * ψ (Function.update ((Fin.cons 0 fun i => (x i).2) ∘ ⇑(p (Fin.cons σ fun i => (x i).1))) ((Equiv.symm (p (Fin.cons σ fun i => (x i).1))) 0) y)
    exact .cs (contDiff_const.mul (c.comp (contDiff_update _ _ _))) (s.comp_isClosedEmbedding (isClosedEmbedding_update _ _)).mul_left
  have K := H P (fun x σ => .mk _ (sm x σ)) (a/fa 18) (e/fa 17) (fun _ _ _ => rfl) (A.split.of (fun x => (hi_fin volB fun σ =>
    (((Tv_hi (.mk _ (sm x σ)) (.mk _ (sm x σ))).cm (1/2)).sub (Vl_hi (.mk _ (sm x σ) * .mk _ (sm x σ)))).of (fun y => by simp [D, pow_two]) (hh_eq _ _)).2.symm) (mul_div_cancel₀ _ (fa_pos _).ne'))
    (by rwa [mul_div_cancel₀ _ (fa_pos _).ne'])
  --> K : (L - En) * (ip P) P ≤ a / fa 18 + e / fa 17 / 2
  have Q : 0 < ∑ σ, C σ^2 := sum_pos' (fun _ _ => sq_nonneg _) ⟨s0, mem_univ _, sq_pos_iff.2 (C0 _ rfl)⟩
  rw [← sum_mul] at T M
  --> T : ∑ i, a + ∑ i, ∑ i < i, e = (∑ i, C i ^ 2) * E;  M : fa 19 * (ip P) P = (∑ i, C i ^ 2) * 1
  generalize ∑ σ, C σ^2 = W at *
  --> W : ℝ;  T : ∑ i, a + ∑ i, ∑ i < i, e = W * E;  M : fa 19 * (ip P) P = W * 1;  Q : 0 < W
  simp only [sum_const, Fin.card_Iio, ← sum_nsmul_assoc, show ∑ i : Fin 19, i.val = 171 by rfl, card_univ, Fintype.card_fin, nsmul_eq_mul] at T
  --> T : ↑19 * a + ∑ x, ↑↑x * e = W * E
  norm_num [Fin.sum_univ_succ, fa, Nat.factorial] at T M K
  --> T : 19 * a + (e + (2 * e + (3 * e + (4 * e + (5 * e + (6 * e + (7 * e + (8 * e + (9 * e + (10 * e + (11 * e + (12 * e + (13 * e + (14 * e + (15 * e + (16 * e + (17 * e + 18 * e))))))))))))))))) = W * E
  --> M : 121645100408832000 * (ip P) P = W
  --> K : (L - En) * (ip P) P ≤ a / 6402373705728000 + e / 355687428096000 / 2
  subst M; /-> Q : 0 < 121645100408832000 * (ip P) P;  T : … = 121645100408832000 * (ip P) P * E -/ nlinarith
end
noncomputable section
open MeasureTheory Finset Real
open Numerics (psd)
variable {n : ℕ}
lemma sr {E} [AddCommMonoid E] {f g : ℕ → E} (h : ∀ i < n, f i = g i) : ∑ i ∈ range n, f i = ∑ i ∈ range n, g i := sum_congr rfl fun i m => h i (mem_range.1 m)
macro "sx" i:ident h:ident : tactic => `(tactic| refine sr fun $i $h => ?_)
macro "srg" : tactic => `(tactic| ((repeat refine sr fun _ _ => ?_); ring1))
lemma sum_mm {E} [AddCommMonoid E] (m) (f : ℕ → E) : ∑ a ∈ range (n*m), f a = ∑ p ∈ range n, ∑ q ∈ range m, f (p*m+q) := by
  induction n with
  --> ⊢ ∑ a ∈ range (0 * m), f a = ∑ p ∈ range 0, ∑ q ∈ range m, f (p * m + q)
  | zero => simp
  --> h : ∑ a ∈ range (n * m), f a = ∑ p ∈ range n, ∑ q ∈ range m, f (p * m + q)
  --> ⊢ ∑ a ∈ range ((n + 1) * m), f a = ∑ p ∈ range (n + 1), ∑ q ∈ range m, f (p * m + q)
  | succ n h => rw [Nat.succ_mul, sum_range_add, h, sum_range_succ]
lemma symtab {f : ℕ → ℕ → ℝ} {i j} (h : f j i = f i j) : f (max i j) (min i j) = f i j := by rcases le_total i j with k | k <;> simp [k, h]
def lc {E} [AddCommGroup E] [Module ℝ E] (n : ℕ) (c : ℕ → ℝ) (u : ℕ → E) : E := ∑ i ∈ range n, c i • u i
section
variable {E : Type} [AddCommGroup E] [Module ℝ E]
lemma lc_r (L : E →ₗ[ℝ] ℝ) (n c u) : ∑ i ∈ range n, c i * L (u i) = L (lc n c u) := by simp [lc]
lemma lc_l (B : BF E) (n c u v) : ∑ i ∈ range n, c i * B (u i) v = B (lc n c u) v := by simp [lc]
lemma lc_2 (B : BF E) (n m c d u v) : B (lc n c u) (lc m d v) = ∑ i ∈ range n, ∑ j ∈ range m, c i * d j * B (u i) (v j) := by
  rw [← lc_l]; /-> ⊢ ∑ i ∈ range n, c i * (B (u i)) (lc m d v) = ∑ i ∈ range n, ∑ j ∈ range m, c i * d j * (B (u i)) (v j) -/ simp only [← lc_r, mul_sum, mul_assoc]
lemma solve (A : ℕ → ℕ → ℝ) (h : ∀ x : ℕ → ℝ, (∀ i < n, ∑ j ∈ range n, A i j * x j = 0) → ∑ i ∈ range n, x i * x i ≤ 0) (m : ℕ → E) : ∃ y, ∀ i < n, lc n (A i) y = m i := by
  let B : Matrix (Fin n) (Fin n) ℝ := .of fun i j => A i j
  have d : B.det ≠ 0 := fun e => by
    --> e : B.det = 0  ⊢ False
    obtain ⟨v, a, b⟩ := Matrix.exists_mulVec_eq_zero_iff.2 e
    --> v : Fin n → ℝ;  a : v ≠ 0;  b : B.mulVec v = 0
    have := h (fun i => if k : i < n then v ⟨i,k⟩ else 0) fun i k => by simpa [sum_range, Matrix.mulVec, dotProduct, B] using congrFun b ⟨i,k⟩
    --> this : (∑ i ∈ range n, (if k : i < n then v ⟨i, k⟩ else 0) * if k : i < n then v ⟨i, k⟩ else 0) ≤ 0
    simp [sum_range] at this
    --> this : ∑ x, v x * v x ≤ 0
    exact a (dotProduct_self_eq_zero.1 (this.antisymm (sum_nonneg fun _ _ => mul_self_nonneg _)))
  refine ⟨fun j => if k : j < n then ∑ l, B⁻¹ ⟨j,k⟩ l • m l else 0, fun i k => ?_⟩
  --> i : ℕ;  k : i < n  ⊢ (lc n (A i) fun j => if k : j < n then ∑ l, B⁻¹ ⟨j, k⟩ l • m ↑l else 0) = m i
  have e (l) : ∑ j : Fin n, A i j * B⁻¹ j l = (1 : Matrix (Fin n) (Fin n) ℝ) ⟨i,k⟩ l := congrFun₂ (B.mul_nonsing_inv d.isUnit) ⟨i,k⟩ l
  simp [lc, sum_range, smul_sum, smul_smul]; rw [sum_comm]; /-> ⊢ ∑ y, ∑ x, (A i ↑x * B⁻¹ x y) • m ↑y = m i -/ simp [← sum_smul, e, Matrix.one_apply]
def qd (n : ℕ) (x : ℕ → ℝ) (F : ℕ → ℕ → ℝ) := ∑ i ∈ range n, ∑ j ∈ range n, x i * F i j * x j
def HQ (n x F a) := qd n x F = a
variable {x : ℕ → ℝ} {F G : ℕ → ℕ → ℝ} {a b : ℝ}
lemma HQ.add (h : HQ n x F a) (k : HQ n x G b) : HQ n x (fun i j => F i j + G i j) (a+b) := by rw [← h, ← k]; /-> ⊢ HQ n x (fun i j => F i j + G i j) (qd n x F + qd n x G) -/ simp [HQ, qd, mul_add, add_mul, sum_add_distrib]
lemma HQ.sub (h : HQ n x F a) (k : HQ n x G b) : HQ n x (fun i j => F i j - G i j) (a-b) := by rw [← h, ← k]; /-> ⊢ HQ n x (fun i j => F i j - G i j) (qd n x F - qd n x G) -/ simp [HQ, qd, mul_sub, sub_mul]
lemma HQ.cm (h : HQ n x F a) (c) : HQ n x (fun i j => c * F i j) (c*a) := by rw [← h]; simp only [HQ, qd, mul_sum]; /-> ⊢ ∑ x_1 ∈ range n, ∑ x_2 ∈ range n, x x_1 * (c * F x_1 x_2) * x x_2 = ∑ x_1 ∈ range n, ∑ i ∈ range n, c * (x x_1 * F x_1 i * x i) -/ srg
lemma HQ.sum (m) {F : ℕ → ℕ → ℕ → ℝ} {a : ℕ → ℝ} (h : ∀ k, HQ n x (F k) (a k)) : HQ n x (fun i j => ∑ k ∈ range m, F k i j) (∑ k ∈ range m, a k) := by
  induction m with
  --> ⊢ HQ n x (fun i j => ∑ k ∈ range 0, F k i j) (∑ k ∈ range 0, a k)
  | zero => simp [HQ, qd]
  --> k : HQ n x (fun i j => ∑ k ∈ range m, F k i j) (∑ k ∈ range m, a k)
  --> ⊢ HQ n x (fun i j => ∑ k ∈ range (m + 1), F k i j) (∑ k ∈ range (m + 1), a k)
  | succ m k => simpa only [sum_range_succ] using k.add (h m)
lemma HQ.of (h : HQ n x F a) (e : ∀ i < n, ∀ j < n, G i j = F i j) : HQ n x G a := Eq.trans (sr fun i k => sr fun j l => by rw [e i k j l]) h
lemma HQ.pos (h : HQ n x F a) (p : psd n F) : 0 ≤ a := (p x).trans_eq h
lemma hq (n x) (B : BF E) (u v) : HQ n x (fun i j => B (u i) (v j)) (B (lc n x u) (lc n x v)) := by rw [lc_2, HQ, qd]; /-> ⊢ ∑ i ∈ range n, ∑ j ∈ range n, x i * (B (u i)) (v j) * x j = ∑ i ∈ range n, ∑ j ∈ range n, x i * x j * (B (u i)) (v j) -/ srg
lemma hq2 (n x) (L K : E →ₗ[ℝ] ℝ) (u) : HQ n x (fun i j => L (u i) * K (u j)) (L (lc n x u) * K (lc n x u)) := by rw [← lc_r, ← lc_r, sum_mul_sum, HQ, qd]; /-> ⊢ ∑ i ∈ range n, ∑ j ∈ range n, x i * (L (u i) * K (u j)) * x j = ∑ i ∈ range n, ∑ j ∈ range n, x i * L (u i) * (x j * K (u j)) -/ srg
lemma sc3 (n m l) (f : ℕ → ℕ → ℕ → ℝ) : ∑ i ∈ range n, ∑ j ∈ range m, ∑ k ∈ range l, f i j k = ∑ k ∈ range l, ∑ i ∈ range n, ∑ j ∈ range m, f i j k :=
  (sr fun _ _ => sum_comm).trans sum_comm
def QF (B : BF E) (n : ℕ) (X : ℕ → ℕ → ℝ) (u : ℕ → E) := ∑ i ∈ range n, ∑ j ∈ range n, X i j * B (u i) (u j)
lemma QF_lc (B : BF E) (n m X) (A : ℕ → ℕ → ℝ) (u) : QF B n X (fun i => lc m (fun a => A a i) u) = QF B m (fun a b => ∑ i ∈ range n, A a i * ∑ j ∈ range n, X i j * A b j) u := by
  simp only [QF, lc_2, mul_sum, sum_mul]; rw [sc3]; sx a h; rw [sc3]; /-> a : ℕ;  h : a < m  ⊢ ∑ k ∈ range m, ∑ i ∈ range n, ∑ j ∈ range n, X i j * (A a i * A k j * (B (u a)) (u k)) = ∑ x ∈ range m, ∑ x_1 ∈ range n, ∑ i ∈ range n, A a x_1 * (X x_1 i * A x i) * (B (u a)) (u x) -/ srg
end
lemma psd_ip {m X} (h : psd m X) (u : ℕ → V n) : 0 ≤ QF ip m X u :=
  HN.zero.le (HN.sum _ fun i => HN.sum _ fun j => (ipN _ _).cm _) fun x => (h fun i => (u i).f x).trans_eq (by srg)
lemma ae01 : ∀ᵐ x : Fin (n+2) → Om, (x 0).2 ≠ (x 1).2 := by
  rw [← (consMP (α := Om) (n := n+1)).1.map_eq, consMP.2.ae_map_iff]
  --> ⊢ ∀ᵐ (x : Om × (Fin (n + 1) → Om)), (Fin.cons x.1 x.2 0).2 ≠ (Fin.cons x.1 x.2 1).2
  simp only [Fin.cons_zero, Fin.cons_one]
  --> ⊢ ∀ᵐ (x : Om × (Fin (n + 1) → Om)), x.1.2 ≠ (x.2 0).2
  refine (Measure.ae_prod_iff_ae_ae (measurableSet_eq_fun (by fun_prop) (by fun_prop)).compl).2 (ae_of_all _ fun y => ?_)
  --> y : Om  ⊢ ∀ᵐ (y_1 : Fin (n + 1) → Om), (y, y_1) ∉ {x | x.1.2 = (x.2 0).2}
  have : ∀ᵐ z : Om, z.2 ≠ y.2 := Measure.quasiMeasurePreserving_snd.ae (Measure.ae_ne volume y.2)
  exact ((Measure.quasiMeasurePreserving_eval (fun _ : Fin (n+1) => (volume : Measure Om)) 0).ae this).mono fun _ h => Ne.symm h
def Wb {p : Space × Space → ℝ} (h : Bd p) := W2 p fun f g => (h.bi (f.bi.prod g.bi)).2
lemma bazley (P : V (n+2)) {p} (h : Bd p) {W : Space → Space → ℝ} {b} (H : HI (fun x : Fin (n+2) → Om => W (x 0).2 (x 1).2 * P.f x^2) (fa n * b))
    (k : ∀ x y, x ≠ y → 0 < p (x,y) ∧ 1 ≤ p (x,y) * W x y) {ι} (I : Finset ι) (u v : ι → O) (X : Bool → Bool → ι → V n) :
    ∑ σ, ∑ τ, (2 * ∑ i ∈ I, ip (X σ τ i) (aa P σ τ (u i) (v i)) - ∑ i ∈ I, ∑ j ∈ I, Wb h (u i * u j) (v i * v j) * ip (X σ τ i) (X σ τ j)) ≤ b := by
  have A (σ τ) (f g : O) : HI (fun z : Om × Om => p (z.1.2, z.2.2) * (os σ f z.1 * os τ g z.2)) (Wb h f g) := by
    have J := ((h.comp (h := fun z : Om × Om => (z.1.2, z.2.2)) (by fun_prop)).bi ((os_bi σ f).prod (os_bi τ g))).hi
    --> J : HI (fun x => p (x.1.2, x.2.2) * (os σ f.f x.1 * os τ g.f x.2)) (∫ (x : Om × Om), p (x.1.2, x.2.2) * (os σ f.f x.1 * os τ g.f x.2))
    refine ⟨J.1, J.right.eq (os_hi τ (W2_hi p _ f g).right) fun y => ?_⟩
    --> y : Om
    --> ⊢ ∫ (y_1 : Om), p ((y_1, y).1.2, (y_1, y).2.2) * (os σ f.f (y_1, y).1 * os τ g.f (y_1, y).2) = os τ (fun x => ∫ (y : Space), p (y, x) * (f.f (y, x).1 * g.f (y, x).2)) y
    by_cases e : y.1 = τ
    --> e : y.1 = τ
    · exact ((os_hi σ ((h.comp (h := fun x : Space => (x,y.2)) (by fun_prop)).bi (f.bi.bd (.const (g y.2)))).hi).of (fun x => by simp [os, e]) (by simp [os, e])).2
    --> e : ¬y.1 = τ
    · simp [os, e]
  let Φ (σ τ) (x : Fin (n+2) → Om) := ∑ i ∈ I, os σ (u i) (x 0) * os τ (v i) (x 1) * (X σ τ i).f (Fin.tail (Fin.tail x))
  have B (σ τ) : HI (fun x => 2 * (Φ σ τ x * P.f x) - p ((x 0).2, (x 1).2) * (Φ σ τ x * Φ σ τ x)) _ :=
    (((HI.sum I fun i _ => an_int σ (u i) P ((os_bi τ (v i)).cons (X σ τ i).bi) (an_int τ (v i) _ (X σ τ i).bi (ip_hi _ _))).cm 2).sub
      (HI.sum I fun i _ => HI.sum I fun j _ => hi2 (A σ τ (u i*u j) (v i*v j)) (ip_hi (X σ τ i) (X σ τ j)))).of (fun x => by
        --> σ τ : Bool;  x : Fin (n + 1 + 1) → Om
        --> ⊢ 2 * (Φ σ τ x * P.f x) - p ((x 0).2, (x 1).2) * (Φ σ τ x * Φ σ τ x) = 2 * ∑ i ∈ I, os σ (u i).f (x 0) * (os τ (v i).f (Fin.tail x 0) * (X σ τ i).f (Fin.tail (Fin.tail x))) * P.f x - ∑ i ∈ I, ∑ i_1 ∈ I, p ((x 0, x 1).1.2, (x 0, x 1).2.2) * (os σ (u i * u i_1).f (x 0, x 1).1 * os τ (v i * v i_1).f (x 0, x 1).2) * ((X σ τ i).f (Fin.tail (Fin.tail x)) * (X σ τ i_1).f (Fin.tail (Fin.tail x)))
        simp only [Φ]; rw [sum_mul_sum, sum_mul]; congr 1
        --> ⊢ 2 * ∑ i ∈ I, os σ (u i).f (x 0) * os τ (v i).f (x 1) * (X σ τ i).f (Fin.tail (Fin.tail x)) * P.f x = …
        · simp [mul_assoc, Fin.tail]
        --> ⊢ p ((x 0).2, (x 1).2) * ∑ i ∈ I, ∑ j ∈ I, os σ (u i).f (x 0) * os τ (v i).f (x 1) * (X σ τ i).f (Fin.tail (Fin.tail x)) * (os σ (u j).f (x 0) * os τ (v j).f (x 1) * (X σ τ j).f (Fin.tail (Fin.tail x))) = ∑ x_1 ∈ I, ∑ x_2 ∈ I, p ((x 0).2, (x 1).2) * (os σ (u x_1 * u x_2).f (x 0) * os τ (v x_1 * v x_2).f (x 1)) * ((X σ τ x_1).f (Fin.tail (Fin.tail x)) * (X σ τ x_2).f (Fin.tail (Fin.tail x)))
        simp only [mul_sum]; refine sum_congr rfl fun i _ => sum_congr rfl fun j _ => ?_
        --> i : ι;  x✝¹ : i ∈ I;  j : ι;  x✝ : j ∈ I
        --> ⊢ p ((x 0).2, (x 1).2) * (… * …) = p ((x 0).2, (x 1).2) * (os σ (u i * u j).f (x 0) * os τ (v i * v j).f (x 1)) * ((X σ τ i).f (Fin.tail (Fin.tail x)) * (X σ τ j).f (Fin.tail (Fin.tail x)))
        unfold os; split_ifs <;> (try simp only [O.mul_]) <;> ring) rfl
  --> B : ∀ (σ τ : Bool), HI (fun x => 2 * (Φ σ τ x * P.f x) - p ((x 0).2, (x 1).2) * (Φ σ τ x * Φ σ τ x)) (2 * ∑ i ∈ I, fa n * (ip (X σ τ i)) (((an τ) (v i)) (((an σ) (u i)) P)) - ∑ i ∈ I, ∑ i_1 ∈ I, ((Wb h) (u i * u i_1)) (v i * v i_1) * (fa n * (ip (X σ τ i)) (X σ τ i_1)))
  refine le_of_mul_le_mul_left (le_trans (le_of_eq ?_) ((HI.sum univ fun σ _ => HI.sum univ fun τ _ => B σ τ).ae H (ae01.mono fun x e => ?_))) (fa_pos n)
  --> ⊢ fa n * … = ∑ i, ∑ i_1, (2 * ∑ i_2 ∈ I, fa n * (ip (X i i_1 i_2)) (((an i_1) (v i_2)) (((an i) (u i_2)) P)) - ∑ i_2 ∈ I, ∑ i_3 ∈ I, ((Wb h) (u i_2 * u i_3)) (v i_2 * v i_3) * (fa n * (ip (X i i_1 i_2)) (X i i_1 i_3)))
  · simp only [mul_sum, mul_sub, mul_left_comm (fa n), aa]
  --> x : Fin (n + 2) → Om;  e : (x 0).2 ≠ (x 1).2
  --> ⊢ ∑ i, ∑ i_1, (2 * (Φ i i_1 x * P.f x) - p ((x 0).2, (x 1).2) * (Φ i i_1 x * Φ i i_1 x)) ≤ W (x 0).2 (x 1).2 * P.f x ^ 2
  rw [Fintype.sum_eq_single (x 0).1 fun σ e => by simp [Φ, os, e.symm], Fintype.sum_eq_single (x 1).1 fun σ e => by simp [Φ, os, e.symm]]
  --> ⊢ 2 * (Φ (x 0).1 (x 1).1 x * P.f x) - p ((x 0).2, (x 1).2) * (Φ (x 0).1 (x 1).1 x * Φ (x 0).1 (x 1).1 x) ≤ W (x 0).2 (x 1).2 * P.f x ^ 2
  obtain ⟨a, c⟩ := k _ _ e
  --> a : 0 < p ((x 0).2, (x 1).2);  c : 1 ≤ p ((x 0).2, (x 1).2) * W (x 0).2 (x 1).2
  generalize Φ _ _ x = t
  --> t : ℝ  ⊢ 2 * (t * P.f x) - p ((x 0).2, (x 1).2) * (t * t) ≤ W (x 0).2 (x 1).2 * P.f x ^ 2
  refine le_of_mul_le_mul_left ?_ a
  --> ⊢ p ((x 0).2, (x 1).2) * (2 * (t * P.f x) - p ((x 0).2, (x 1).2) * (t * t)) ≤ p ((x 0).2, (x 1).2) * (W (x 0).2 (x 1).2 * P.f x ^ 2)
  nlinarith [sq_nonneg (p ((x 0).2, (x 1).2) * t - P.f x), mul_le_mul_of_nonneg_right c (sq_nonneg (P.f x))]
lemma gem (P : V (n+2)) (m : ℕ) (g : ℕ → ℕ) (t : ℕ → ℝ) (L) (f p : ℕ → O) (hL : psd m L) (hg : ∀ z < m, g z < 3) (h0 : ∀ z y, g z ≠ g y → L z y = 0)
    (h1 : ∀ e < 3, ∑ z ∈ range m, (if g z = e then ∑ y ∈ range m, L z y * t z * t y * Sv (f z + p z) (f y + p y) else 0) ≤ 1)
    (X : Bool → Bool → ℕ → V n) (hX : ∀ σ τ e, X σ τ e = lc m (fun z => if g z = e then t z else 0) fun z => aa P σ τ (f z) (f z) - aa P σ τ (p z) (p z)) :
    ∃ T : Bool → ℕ → V (n+1), ∑ σ, ∑ τ, ∑ e ∈ range 3, ip (X σ τ e) (X σ τ e) ≤ ∑ σ, (2 * ∑ z ∈ range m, ip (T σ z) (an σ (f z - p z) P) - QF ip m L (T σ)) ∨ n = 0 := by
  rcases n with _ | n
  --> P : V (0 + 2);  X : Bool → Bool → ℕ → V 0  ⊢ ∃ T, … ∨ 0 = 0
  · exact ⟨0, .inr rfl⟩
  --> P : V (n + 1 + 2);  X : Bool → Bool → ℕ → V (n + 1)  ⊢ ∃ T, … ∨ n + 1 = 0
  have a (σ τ e) : X σ τ e = -X τ σ e := by
    simp only [hX, lc, ← sum_neg_distrib]; sx z h; simp only [aa]; rw [an_an τ σ (f z), an_an τ σ (p z)]; /-> z : ℕ;  h : z < m  ⊢ (if g z = e then t z else 0) • (-((an σ) (f z)) (((an τ) (f z)) P) - -((an σ) (p z)) (((an τ) (p z)) P)) = -((if g z = e then t z else 0) • (((an σ) (f z)) (((an τ) (f z)) P) - ((an σ) (p z)) (((an τ) (p z)) P))) -/ module
  have z (σ e) : X σ σ e = 0 := by linear_combination (norm := module) (1/2:ℝ) • a σ σ e
  have G (F : ℕ → ℕ → ℝ) : ∑ z ∈ range m, F z (g z) = ∑ e ∈ range 3, ∑ z ∈ range m, if g z = e then F z e else 0 := by
    rw [sum_comm]; sx z h; /-> z : ℕ;  h : z < m  ⊢ F z (g z) = ∑ x ∈ range 3, if g z = x then F z x else 0 -/ simp [hg z h]
  have b (σ) (Y : ℕ → V (n+1)) : QF ip m L (fun z => t z • cr σ (f z + p z) (Y (g z))) ≤ ∑ e ∈ range 3, ip (Y e) (Y e) := by
    refine (le_add_of_nonneg_right (psd_ip hL fun z => t z • an σ (f z + p z) (Y (g z)))).trans (le_trans (le_of_eq ?_) (sum_le_sum fun e h => mul_le_of_le_one_left (ip_p _) (h1 e (mem_range.1 h))))
    --> ⊢ (… + QF ip m L fun z => t z • ((an σ) (f z + p z)) (Y (g z))) = ∑ i ∈ range 3, (∑ z ∈ range m, if g z = i then ∑ y ∈ range m, L z y * t z * t y * (Sv (f z + p z)) (f y + p y) else 0) * (ip (Y i)) (Y i)
    simp only [sum_mul, ite_mul, zero_mul]; rw [← G]; simp only [QF, ← sum_add_distrib]; sx z h; sx y k
    --> z : ℕ;  h : z < m;  y : ℕ;  k : y < m
    --> ⊢ L z y * (ip (t z • cr σ (f z + p z) (Y (g z)))) (t y • cr σ (f y + p y) (Y (g y))) + L z y * (ip (t z • ((an σ) (f z + p z)) (Y (g z)))) (t y • ((an σ) (f y + p y)) (Y (g y))) = … * (ip (Y (g z))) (Y (g z))
    by_cases e : g z = g y
    --> e : g z = g y
    · simp only [map_smul, LinearMap.smul_apply, smul_eq_mul, ip_cc, if_true, e, ip_c (an σ (f y+p y) _)]; /-> ⊢ L z y * (t y * (t z * ((Sv (f z + p z)) (f y + p y) * (ip (Y (g y))) (Y (g y)) - (ip (((an σ) (f z + p z)) (Y (g y)))) (((an σ) (f y + p y)) (Y (g y)))))) + L z y * (t y * (t z * (ip (((an σ) (f z + p z)) (Y (g y)))) (((an σ) (f y + p y)) (Y (g y))))) = … * (ip (Y (g y))) (Y (g y)) -/ ring
    --> e : ¬g z = g y
    · simp [h0 z y e]
  refine ⟨fun σ z => t z • cr (!σ) (f z + p z) (X σ (!σ) (g z)), .inl ?_⟩
  --> ⊢ … ≤ ∑ σ, (2 * ∑ z ∈ range m, (ip ((fun σ z => t z • cr (!σ) (f z + p z) (X σ (!σ) (g z))) σ z)) (((an σ) (f z - p z)) P) - QF ip m L ((fun σ z => t z • cr (!σ) (f z + p z) (X σ (!σ) (g z))) σ))
  have c : ∑ σ, ∑ z ∈ range m, ip (t z • cr (!σ) (f z + p z) (X σ (!σ) (g z))) (an σ (f z - p z) P) = 2 * ∑ e ∈ range 3, ip (X true false e) (X true false e) := by
    rw [sum_comm, G fun z e => ∑ σ, ip (t z • cr (!σ) (f z + p z) (X σ (!σ) e)) (an σ (f z - p z) P), mul_sum]; sx e h
    --> e : ℕ;  h : e < 3
    --> ⊢ (∑ z ∈ range m, if g z = e then ∑ σ, (ip (t z • cr (!σ) (f z + p z) (X σ (!σ) e))) (((an σ) (f z - p z)) P) else 0) = 2 * …
    conv_rhs => arg 2; arg 2; rw [hX]
    --> ⊢ … = 2 * (ip (X true false e)) (lc m (fun z => if g z = e then t z else 0) fun z => aa P true false (f z) (f z) - aa P true false (p z) (p z))
    rw [← lc_r, mul_sum]; sx z k; split_ifs <;> simp [cr_l, a false true, aa, an_an true false]; /-> z : ℕ;  k : z < m;  h✝ : g z = e  ⊢ (long) -/ ring
  have b1 := b false (X true false)
  --> b1 : (QF ip m L fun z => t z • cr false (f z + p z) (X true false (g z))) ≤ ∑ e ∈ range 3, (ip (X true false e)) (X true false e)
  have b2 := b true (X false true)
  --> b2 : (QF ip m L fun z => t z • cr true (f z + p z) (X false true (g z))) ≤ ∑ e ∈ range 3, (ip (X false true e)) (X false true e)
  have d (e) : ip (X false true e) (X false true e) = ip (X true false e) (X true false e) := by simp [a false true]
  simp only [Fintype.sum_bool, Bool.not_true, Bool.not_false, z, map_zero, sum_const_zero, d] at c b2 ⊢
  --> c : ∑ x ∈ range m, (ip (t x • cr false (f x + p x) (X true false (g x)))) (((an true) (f x - p x)) P) + ∑ x ∈ range m, (ip (t x • cr true (f x + p x) (X false true (g x)))) (((an false) (f x - p x)) P) = …
  --> b2 : … ≤ ∑ x ∈ range 3, (ip (X true false x)) (X true false x)  ⊢ (long)
  linarith
lemma Good.an {P : V (n+1)} {sl} (h : Good P sl) (x σ f) : Sv f (sl x σ) = (an σ f P).f x :=
  (os_hi σ (Sv_hi _ _)).eq (an_hi ..) fun ⟨t,y⟩ => by by_cases e : t = σ <;> simp [os, e, h x σ]
lemma Good.loc {P : V (n+1)} {sl} (h : Good P sl) {g : Space → ℝ} (b : Bd g) {a} (k : HN (fun x => (∑ i, g (x i).2) * P.f x * P.f x) a) :
    HN (fun x => ∑ σ, ∫ y, g y * (sl x σ y * sl x σ y)) a := by
  have I := ((b.comp (h := fun x : Fin (n+1) → Om => (x 0).2) (by fun_prop)).bi P.bi.sq).hi
  --> I : HI (fun x => g (x 0).2 * P.f x ^ 2) (∫ (x : Fin (n + 1) → Om), g (x 0).2 * P.f x ^ 2)
  have := HI.eq k (HI.sum univ fun i _ => I.perm (Equiv.swap 0 i)) fun x => by simp only [P.sq]; simp [← sum_mul]; /-> x : Fin (n + 1) → Om  ⊢ (∑ i, g (x i).2) * P.f x * P.f x = (∑ i, g (x i).2) * P.f x ^ 2 -/ ring
  --> this : fa (n + 1) * a = ∑ i, ∫ (x : Fin (n + 1) → Om), g (x 0).2 * P.f x ^ 2
  refine I.split.of (fun x => (hi_fin volB fun σ => (b.bi ((sl x σ).bi.mul (sl x σ).bi)).hi.of (fun y => by simp [h x σ, pow_two]) rfl).2.symm) ?_
  --> ⊢ fa n * a = ∫ (x : Fin (n + 1) → Om), g (x 0).2 * P.f x ^ 2
  refine mul_left_cancel₀ (n.cast_add_one_ne_zero (R := ℝ)) ?_
  --> ⊢ (↑n + 1) * (fa n * a) = (↑n + 1) * ∫ (x : Fin (n + 1) → Om), g (x 0).2 * P.f x ^ 2
  simpa [fa_s, mul_assoc] using this
end
theorem fa0 (F : Facts) : type_of% F.1 := F.1
theorem fa1 (F : Facts) : type_of% F.2.1 := F.2.1
theorem fa2 (F : Facts) : type_of% F.2.2.1 := F.2.2.1
theorem fa3 (F : Facts) : type_of% F.2.2.2.1 := F.2.2.2.1
theorem fa4 (F : Facts) : type_of% F.2.2.2.2.1 := F.2.2.2.2.1
theorem fa5 (F : Facts) : type_of% F.2.2.2.2.2.1 := F.2.2.2.2.2.1
theorem fa6 (F : Facts) : type_of% F.2.2.2.2.2.2.1 := F.2.2.2.2.2.2.1
theorem fa7 (F : Facts) : type_of% F.2.2.2.2.2.2.2.1 := F.2.2.2.2.2.2.2.1

-- Left out here: 15 repetitive declarations (fa8, fa9, fa10, …, fa22).
noncomputable section
open MeasureTheory Finset Real
namespace Numerics
def Pt (i : ℕ) : Space := !₂[px i 0, px i 1, px i 2]
def Rv (A : ℕ) : Space := !₂[Rn A 0, Rn A 1, Rn A 2]
def G (i : ℕ) : O := Ga (sv i) (Pt i)
lemma svp (i) : 0 < sv i := exp_pos _
lemma PSp (i j) : 0 < PS i j := by have := svp i; have := svp j; unfold PS; /-> this✝ : 0 < sv i;  this : 0 < sv j  ⊢ 0 < sv i * sv j / (sv i + sv j) -/ positivity
lemma ke_eq : ke = kk := rfl
lemma n3 (A B : Space) : ‖A-B‖^2 = s3 (A 0-B 0) (A 1-B 1) (A 2-B 2) := by rw [nsq, Fin.sum_univ_three, s3]; ring
lemma ce_eq {s} (h : 0 < s) (d) : ce s d = cb s d := by
  unfold ce cb Ph; split_ifs with k
  --> k : 1e-7 < d  ⊢ erf √(d / s) / √d = 2 / √π * ∫ (u : ℝ) in 0..(√s)⁻¹, rexp (-d * u ^ 2)
  · have p : 0 < d := lt_trans (by norm_num) k
    have := intervalIntegral.integral_comp_mul_left (fun t => exp (-t^2)) (a := 0) (b := (√s)⁻¹) (sqrt_pos.2 p).ne'
    --> this : ∫ (x : ℝ) in 0..(√s)⁻¹, rexp (-(√d * x) ^ 2) = (√d)⁻¹ • ∫ (x : ℝ) in √d * 0..√d * (√s)⁻¹, rexp (-x ^ 2)
    simp only [mul_pow, sq_sqrt p.le, mul_zero, smul_eq_mul] at this
    --> this : ∫ (x : ℝ) in 0..(√s)⁻¹, rexp (-(d * x ^ 2)) = (√d)⁻¹ * ∫ (x : ℝ) in 0..√d * (√s)⁻¹, rexp (-x ^ 2)
    simp only [neg_mul, this, Numerics.erf, sqrt_div p.le, div_eq_mul_inv (√d)]; ring
  --> k : ¬1e-7 < d  ⊢ 2 / √π * (boys 0 (d / s) / √s) = 2 / √π * ∫ (u : ℝ) in 0..(√s)⁻¹, rexp (-d * u ^ 2)
  · have := intervalIntegral.integral_comp_mul_left (fun t => exp (-d*t^2)) (a := 0) (b := 1) (inv_pos.2 (sqrt_pos.2 h)).ne'
    --> this : ∫ (x : ℝ) in 0..1, rexp (-d * ((√s)⁻¹ * x) ^ 2) = (√s)⁻¹⁻¹ • ∫ (x : ℝ) in (√s)⁻¹ * 0..(√s)⁻¹ * 1, rexp (-d * x ^ 2)
    simp only [mul_pow, inv_pow, sq_sqrt h.le, mul_zero, smul_eq_mul, mul_one, inv_inv] at this
    --> this : ∫ (x : ℝ) in 0..1, rexp (-d * (s⁻¹ * x ^ 2)) = √s * ∫ (x : ℝ) in 0..(√s)⁻¹, rexp (-d * x ^ 2)
    have e (t : ℝ) : t^(2*0) * exp (-(d/s)*t^2) = exp (-d*(s⁻¹*t^2)) := by ring_nf
    simp only [boys, e, this]; /-> ⊢ 2 / √π * ((√s * ∫ (x : ℝ) in 0..(√s)⁻¹, rexp (-d * x ^ 2)) / √s) = 2 / √π * ∫ (x : ℝ) in 0..(√s)⁻¹, rexp (-d * x ^ 2) -/ rw [mul_div_cancel_left₀ _ (sqrt_pos.2 h).ne']
lemma DD_eq (i j) : DD i j = ‖Pt i - Pt j‖^2 := by rw [n3]; /-> ⊢ DD i j = s3 ((Pt i).ofLp 0 - (Pt j).ofLp 0) ((Pt i).ofLp 1 - (Pt j).ofLp 1) ((Pt i).ofLp 2 - (Pt j).ofLp 2) -/ rfl
lemma OV_eq (i j) : OV i j = Sv (G i) (G j) := by rw [G, G, Ga_S (svp i) (svp j), ← DD_eq]; /-> ⊢ OV i j = kk (sv i + sv j) (DD i j) -/ rfl
def Pq (i j : ℕ) : Space := !₂[PP i j 0, PP i j 1, PP i j 2]
lemma GG (i j) : G i * G j = OV i j • Ga (PS i j) (Pq i j) := by
  rw [G, G, Ga_mul (svp i) (svp j), ← DD_eq]; congr 2; ext k; /-> k : Fin 3  ⊢ (mid (sv i) (sv j) (Pt i) (Pt j)).ofLp k = (Pq i j).ofLp k -/ fin_cases k <;> rfl
lemma G_ (i x) : G i x = kk (sv i) (‖x-Pt i‖^2) := by rw [G, Ga_ (svp i)]; /-> ⊢ ng (sv i) (Pt i) x = kk (sv i) (‖x - Pt i‖ ^ 2) -/ rfl
lemma D4_eq (i j k l) : D4 i j k l = ‖Pq i j - Pq k l‖^2 := by rw [n3]; /-> ⊢ D4 i j k l = s3 ((Pq i j).ofLp 0 - (Pq k l).ofLp 0) ((Pq i j).ofLp 1 - (Pq k l).ofLp 1) ((Pq i j).ofLp 2 - (Pq k l).ofLp 2) -/ rfl
lemma I3_eq (i j k) : I3 i j k = Sv (G i * G j) (G k) := by rw [GG, G, LinearMap.map_smul₂, Ga_S (PSp i j) (svp k), n3]; /-> ⊢ I3 i j k = OV i j • kk (PS i j + sv k) (s3 ((Pq i j).ofLp 0 - (Pt k).ofLp 0) ((Pq i j).ofLp 1 - (Pt k).ofLp 1) ((Pq i j).ofLp 2 - (Pt k).ofLp 2)) -/ rfl
lemma K4_eq (i j k l) : OV i j * OV k l * K4 i j k l = Sv (G i * G j) (G k * G l) := by
  simp only [GG, map_smul, LinearMap.smul_apply, smul_eq_mul, Ga_S (PSp i j) (PSp k l), K4, D4_eq, ke_eq]; /-> ⊢ OV i j * OV k l * kk (PS i j + PS k l) (‖Pq i j - Pq k l‖ ^ 2) = OV k l * (OV i j * kk (PS i j + PS k l) (‖Pq i j - Pq k l‖ ^ 2)) -/ ring
lemma C4_eq (i j k l) : C4 i j k l = Cv (G i * G j) (G k * G l) := by
  simp only [GG, map_smul, LinearMap.smul_apply, smul_eq_mul, Ga_C (PSp i j) (PSp k l), C4, D4_eq, ce_eq (add_pos (PSp i j) (PSp k l))]; /-> ⊢ OV i j * OV k l * cb (PS i j + PS k l) (‖Pq i j - Pq k l‖ ^ 2) = OV k l * (OV i j * cb (PS i j + PS k l) (‖Pq i j - Pq k l‖ ^ 2)) -/ ring
lemma TT_eq (i j) : TT i j = Tv (G i) (G j) := by rw [G, G, Ga_T (svp i) (svp j), ← DD_eq]; /-> ⊢ TT i j = -4 * (kk (sv i + sv j) (DD i j) * (DD i j / (sv i + sv j) ^ 2 - 3 / (2 * (sv i + sv j)))) -/ rfl
def pw (z : Space × Space) := p0 + ∑ m ∈ range mp, co (op+m) * kk (sv (op+m)) (‖z.1-z.2‖^2)
lemma pw_bd : Bd pw := (Bd.const _).add (.sum _ fun _ => (Bd.const _).mul (kk_bd (svp _)))
def Pv := Wb pw_bd
lemma Pv_c (f g) : Pv f g = Pv g f := W2_c pw (fun f g => (pw_bd.bi (f.bi.prod g.bi)).2) (fun x y => by simp [pw, norm_sub_rev x y]) f g
lemma P4_eq (i j k l) : P4 i j k l = Pv (G i * G j) (G k * G l) := by
  have a := PSp i j; have b := PSp k l
  --> a : 0 < PS i j;  b : 0 < PS k l
  have I : HI (fun z : Space × Space => ng (PS i j) (Pq i j) z.1 * ng (PS k l) (Pq k l) z.2) 1 :=
    ⟨((ng_bi a _).prod (ng_bi b _)).2, (integral_prod_mul _ _).trans (by rw [(ng_hi a _).2, (ng_hi b _).2, mul_one])⟩
  have : Pv (Ga (PS i j) (Pq i j)) (Ga (PS k l) (Pq k l)) = _ := (W2_hi pw (fun f g => (pw_bd.bi (f.bi.prod g.bi)).2) _ _).eq ((I.cm p0).add (HI.sum (range mp) fun m _ => (ng_ee a b (svp (op+m)) (Pq i j) (Pq k l)).cm (co (op+m)))) fun z => by
    --> z : Space × Space
    --> ⊢ pw z * ((Ga (PS i j) (Pq i j)).f z.1 * (Ga (PS k l) (Pq k l)).f z.2) = p0 * (ng (PS i j) (Pq i j) z.1 * ng (PS k l) (Pq k l) z.2) + ∑ i_1 ∈ range mp, co (op + i_1) * (ng (PS i j) (Pq i j) z.1 * ng (PS k l) (Pq k l) z.2 * kk (sv (op + i_1)) (‖z.1 - z.2‖ ^ 2))
    rw [Ga_ a, Ga_ b, pw, add_mul, sum_mul]; congr 1; /-> ⊢ ∑ i_1 ∈ range mp, co (op + i_1) * … * (ng (PS i j) (Pq i j) z.1 * ng (PS k l) (Pq k l) z.2) = ∑ i_1 ∈ range mp, co (op + i_1) * (ng (PS i j) (Pq i j) z.1 * ng (PS k l) (Pq k l) z.2 * kk (sv (op + i_1)) (‖z.1 - z.2‖ ^ 2)) -/ srg
  --> this : (Pv (Ga (PS i j) (Pq i j))) (Ga (PS k l) (Pq k l)) = p0 * 1 + ∑ i_1 ∈ range mp, co (op + i_1) * kk (PS i j + PS k l + sv (op + i_1)) (‖Pq i j - Pq k l‖ ^ 2)
  simp only [GG, map_smul, LinearMap.smul_apply, smul_eq_mul, this, P4, D4_eq, ke_eq]; /-> ⊢ OV i j * OV k l * (p0 + ∑ x ∈ range mp, co (op + x) * kk (PS i j + PS k l + sv (op + x)) (‖Pq i j - Pq k l‖ ^ 2)) = OV k l * (OV i j * (p0 * 1 + ∑ x ∈ range mp, co (op + x) * kk (PS i j + PS k l + sv (op + x)) (‖Pq i j - Pq k l‖ ^ 2))) -/ ring
lemma nuc_eq : nuclei = [0,1,2,3,4,5,6].map fun A => (Zn A, Rv A) := by simp [nuclei, Zn, Rv, Rn, pick]
lemma Vl_eq (f) : Vl f = ∑ A ∈ range 7, Zn A * Nu (Rv A) f :=
  (Vl_hi f).eq (HI.sum _ fun A _ => (Nu_hi _ f).cm _) fun x => by simp [Vn, nuc_eq, sum_range_succ]; /-> ⊢ (Zn 0 / ‖x - Rv 0‖ + (Zn 1 / ‖x - Rv 1‖ + (Zn 2 / ‖x - Rv 2‖ + (Zn 3 / ‖x - Rv 3‖ + (Zn 4 / ‖x - Rv 4‖ + (Zn 5 / ‖x - Rv 5‖ + Zn 6 / ‖x - Rv 6‖)))))) * f.f x = Zn 0 * (‖x - Rv 0‖⁻¹ * f.f x) + Zn 1 * (‖x - Rv 1‖⁻¹ * f.f x) + Zn 2 * (‖x - Rv 2‖⁻¹ * f.f x) + Zn 3 * (‖x - Rv 3‖⁻¹ * f.f x) + Zn 4 * (‖x - Rv 4‖⁻¹ * f.f x) + Zn 5 * (‖x - Rv 5‖⁻¹ * f.f x) + Zn 6 * (‖x - Rv 6‖⁻¹ * f.f x) -/ ring
lemma En_eq : Enuc = En := by
  have (A B : ℕ) : √(s3 (Rn B 0 - Rn A 0) (Rn B 1 - Rn A 1) (Rn B 2 - Rn A 2)) = ‖Rv B - Rv A‖ := by rw [← sqrt_sq (norm_nonneg (Rv B - Rv A)), n3]; /-> ⊢ … = √(s3 ((Rv B).ofLp 0 - (Rv A).ofLp 0) ((Rv B).ofLp 1 - (Rv A).ofLp 1) ((Rv B).ofLp 2 - (Rv A).ofLp 2)) -/ rfl
  simp only [Enuc, this]; simp [En, nuc_eq, nuclearRepulsion, sum_range_succ]; ring
lemma H1_eq (i j) : H1 i j = hh (G i) (G j) := by
  rw [hh_eq, GG, map_smul, Vl_eq, H1, TT_eq]; simp only [Ga_N (PSp i j), ce_eq (PSp i j), n3]; /-> ⊢ 1 / 2 * (Tv (G i)) (G j) - OV i j * ∑ x ∈ range 7, Zn x * cb (PS i j) (s3 (PP i j 0 - Rn x 0) (PP i j 1 - Rn x 1) (PP i j 2 - Rn x 2)) = 1 / 2 * (Tv (G i)) (G j) - OV i j • ∑ x ∈ range 7, Zn x * cb (PS i j) (s3 ((Pq i j).ofLp 0 - (Rv x).ofLp 0) ((Pq i j).ofLp 1 - (Rv x).ofLp 1) ((Pq i j).ofLp 2 - (Rv x).ofLp 2)) -/ rfl
def gs (o n : ℕ) : O := lc n (fun k => co (o+k)) fun k => G (o+k)
lemma IV_eq (o n i j) : IV o n i j = Sv (G i * G j) (gs o n) := by simp only [IV, I3_eq, lc_r, gs]
def chi (a : ℕ) : O := lc ns (U a) G
lemma chi_e (a) : lc ns (U a) G = chi a := rfl
lemma chi_q (F : Facts) {a} (h : a < M) : lc nq (U a) G = chi a := sum_subset (range_mono (fa0 F).2.2.1) fun i _ k => by simp [U, h, not_lt.1 (mt mem_range.2 k)]
lemma SG_eq (i a) : SG i a = Sv (G i) (chi a) := by simp only [SG, OV_eq, lc_r, chi_e]
lemma SS_eq (a b) : SS a b = Sv (chi a) (chi b) := by simp only [SS, SG_eq, lc_l, chi_e]
def oc (k : ℕ) := lc na (Oc k) chi
lemma OS_eq (k a) : OS k a = Sv (oc k) (chi a) := by simp only [OS, SS_eq, lc_l, oc]
def pz (z : ℕ) := lc M (Pz z) chi
def RK (q : ℕ) : O := ∑ j ∈ range nj, G (oJ+j) * lc M (fun p => KA j p q) chi
lemma dbl_sum (n) (f : ℕ → ℕ → ℝ) (h : ∀ i j, f i j = f j i) : ∑ i ∈ range n, ∑ j ∈ range (i+1), dbl i j (f i j) = ∑ i ∈ range n, ∑ j ∈ range n, f i j := by
  induction n with
  --> ⊢ ∑ i ∈ range 0, ∑ j ∈ range (i + 1), dbl i j (f i j) = ∑ i ∈ range 0, ∑ j ∈ range 0, f i j
  | zero => rfl
  | succ n k =>
    --> k : ∑ i ∈ range n, ∑ j ∈ range (i + 1), dbl i j (f i j) = ∑ i ∈ range n, ∑ j ∈ range n, f i j
    --> ⊢ ∑ i ∈ range (n + 1), ∑ j ∈ range (i + 1), dbl i j (f i j) = ∑ i ∈ range (n + 1), ∑ j ∈ range (n + 1), f i j
    rw [sum_range_succ, k, sum_range_succ, sr (f := fun j => dbl n j (f n j)) (g := fun j => f n j + f j n) fun j l => by simp [dbl, l.ne', h n j]]
    --> ⊢ ∑ i ∈ range n, ∑ j ∈ range n, f i j + (∑ i ∈ range n, (f n i + f i n) + dbl n n (f n n)) = …
    simp [sum_range_succ, sum_add_distrib, dbl]; /-> ⊢ ∑ i ∈ range n, ∑ j ∈ range n, f i j + (∑ x ∈ range n, f n x + ∑ x ∈ range n, f x n + f n n) = ∑ i ∈ range n, ∑ j ∈ range n, f i j + ∑ x ∈ range n, f n x + (∑ x ∈ range n, f x n + f n n) -/ ring

def Cell (N m : ℕ) (r : ℝ) := (∀ s, 0 < s → ek N (m+1) s ≤ kk s (r^2) ∧ kk s (r^2) ≤ ek N m s) ∧ ut N (m+1) ≤ 1/r ∧ (m ≠ 0 → 1/r ≤ ut N m)
lemma cover (p : ℕ → Prop) (h : p 0) (n) : ∃ m ≤ n, p m ∧ (m < n → ¬p (m+1)) := by
  classical
  exact ⟨Nat.findGreatest p n, Nat.findGreatest_le n, Nat.findGreatest_spec n.zero_le h, fun k => Nat.findGreatest_is_greatest (Nat.lt_succ_self _) k⟩
lemma cells (N) {r : ℝ} (h : 0 < r) : ∃ m < N+1, Cell N m r := by
  obtain ⟨m, a, b, c⟩ := cover (fun m => ((m:ℝ)/(N+1-m:ℕ))^2 ≤ r) (by simpa using h.le) N
  --> m : ℕ;  a : m ≤ N;  b : (↑m / ↑(N + 1 - m)) ^ 2 ≤ r
  --> c : m < N → ¬(↑(m + 1) / ↑(N + 1 - (m + 1))) ^ 2 ≤ r
  have e (x : ℝ) : x^4 = (x^2)^2 := by ring
  have u (m) : ut N m = 1/((m:ℝ)/(N+1-m:ℕ))^2 := by rw [ut, div_pow, div_pow, one_div_div]
  refine ⟨m, by omega, fun s p => ⟨?_, ?_⟩, ?_, fun k => ?_⟩
  --> s : ℝ;  p : 0 < s  ⊢ ek N (m + 1) s ≤ kk s (r ^ 2)
  · unfold ek; split_ifs with k
    --> k : m + 1 ≤ N  ⊢ ke s ((↑(m + 1) / ↑(N + 1 - (m + 1))) ^ 4) ≤ kk s (r ^ 2)
    · rw [e]; /-> ⊢ ke s (((↑(m + 1) / ↑(N + 1 - (m + 1))) ^ 2) ^ 2) ≤ kk s (r ^ 2) -/ exact kk_anti p (pow_le_pow_left₀ h.le (not_le.1 (c k)).le 2)
    --> k : ¬m + 1 ≤ N  ⊢ 0 ≤ kk s (r ^ 2)
    · exact (kk_pos p _).le
  --> s : ℝ;  p : 0 < s  ⊢ kk s (r ^ 2) ≤ ek N m s
  · rw [ek, if_pos a, e]; /-> ⊢ kk s (r ^ 2) ≤ ke s (((↑m / ↑(N + 1 - m)) ^ 2) ^ 2) -/ exact kk_anti p (pow_le_pow_left₀ (sq_nonneg _) b 2)
  --> ⊢ ut N (m + 1) ≤ 1 / r
  · rcases a.lt_or_eq with k | k
    --> k : m < N
    · rw [u]; /-> ⊢ 1 / (↑(m + 1) / ↑(N + 1 - (m + 1))) ^ 2 ≤ 1 / r -/ exact one_div_le_one_div_of_le h (not_le.1 (c k)).le
    --> k : m = N
    · simp [ut, k, h.le]
  --> k : m ≠ 0  ⊢ 1 / r ≤ ut N m
  · have : 0 < N+1-m := by omega
    rw [u]; /-> ⊢ 1 / r ≤ 1 / (↑m / ↑(N + 1 - m)) ^ 2 -/ exact one_div_le_one_div_of_le (by positivity) b
def rs (o n A : ℕ) (r : ℝ) := ∑ k ∈ range n, if A = 7 ∨ tag (o+k) = A then co (o+k) * kk (sv (o+k)) (r^2) else 0
lemma Cell.lo {N m r} (h : Cell N m r) (e o n A) : rlo N m e o n A ≤ e * rs o n A r := by
  rw [rs, mul_sum]; refine sum_le_sum fun k _ => ?_
  --> k : ℕ;  x✝ : k ∈ range n
  --> ⊢ (if A = 7 ∨ tag (o + k) = A then e * co (o + k) * ek N (if 0 < e * co (o + k) then m + 1 else m) (sv (o + k)) else 0) ≤ e * if A = 7 ∨ tag (o + k) = A then co (o + k) * kk (sv (o + k)) (r ^ 2) else 0
  obtain ⟨a, b⟩ := h.1 _ (svp (o+k))
  --> a : ek N (m + 1) (sv (o + k)) ≤ kk (sv (o + k)) (r ^ 2)
  --> b : kk (sv (o + k)) (r ^ 2) ≤ ek N m (sv (o + k))
  split_ifs <;> nlinarith
def wl (x y : Space) := ∑ k ∈ range mw, co (ow+k) * kk (sv (ow+k)) (‖x-y‖^2)
lemma p_ok (F : Facts) (x y) (h : x ≠ y) : 0 < pw (x,y) ∧ 1 ≤ pw (x,y) * (1/‖x-y‖ + shift - wl x y) := by
  obtain ⟨m, a, c⟩ := cells (sz 19) (norm_sub_pos_iff.2 h)
  --> m : ℕ;  a : m < sz 19 + 1;  c : Cell (sz 19) m ‖x - y‖
  have := (fa7 F).2 m a
  --> this : pok (sz 19) m = 1
  simp only [pok, ite_eq_left_iff, zero_ne_one, imp_false, not_not] at this
  --> this : 0 < p0 + rlo (sz 19) m 1 op mp 7 ∧ 1 ≤ (p0 + rlo (sz 19) m 1 op mp 7) * (ut (sz 19) (m + 1) + shift + rlo (sz 19) m (-1) ow mw 7)
  have u := c.lo 1 op mp 7; have v := c.lo (-1) ow mw 7
  --> u : rlo (sz 19) m 1 op mp 7 ≤ 1 * rs op mp 7 ‖x - y‖
  --> v : rlo (sz 19) m (-1) ow mw 7 ≤ -1 * rs ow mw 7 ‖x - y‖
  simp only [rs, true_or, if_true] at u v
  --> u : rlo (sz 19) m 1 op mp 7 ≤ 1 * ∑ x_1 ∈ range mp, co (op + x_1) * kk (sv (op + x_1)) (‖x - y‖ ^ 2)
  --> v : rlo (sz 19) m (-1) ow mw 7 ≤ -1 * ∑ x_1 ∈ range mw, co (ow + x_1) * kk (sv (ow + x_1)) (‖x - y‖ ^ 2)
  obtain ⟨p, q⟩ := this
  --> p : 0 < p0 + rlo (sz 19) m 1 op mp 7
  --> q : 1 ≤ (p0 + rlo (sz 19) m 1 op mp 7) * (ut (sz 19) (m + 1) + shift + rlo (sz 19) m (-1) ow mw 7)
  have w : p0 + rlo (sz 19) m 1 op mp 7 ≤ pw (x,y) := by simp only [pw]; /-> ⊢ p0 + rlo (sz 19) m 1 op mp 7 ≤ p0 + ∑ x_1 ∈ range mp, co (op + x_1) * kk (sv (op + x_1)) (‖x - y‖ ^ 2) -/ linarith
  exact ⟨p.trans_le w, q.trans (mul_le_mul w (by unfold wl; linarith [c.2.1]) (nonneg_of_mul_nonneg_right (by linarith) p) (p.le.trans w))⟩
lemma q_ok {b D d : ℝ} (h : 0 < b) (k : d^2 ≤ b*D) (x q : ℝ) : 2*d*x*q ≤ b*x^2 + D*q^2 :=
  le_of_mul_le_mul_left (by nlinarith [sq_nonneg (b*x-d*q), mul_le_mul_of_nonneg_right k (sq_nonneg q)]) h
lemma n_ok (F : Facts) {A} (hA : A < 7) {r : ℝ} (h : 0 < r) (x q : ℝ) :
    2*(Zn A * (1/r) + rs o0 n0 A r)*x*q ≤ (B0 A + rs oB nB A r)*x^2 + (eps A*(1/r)^2 + k3 A - rs o1 n1 A r - Zn A*(1/r))*q^2 := by
  obtain ⟨m, a, c⟩ := cells (sz 20) h
  --> m : ℕ;  a : m < sz 20 + 1;  c : Cell (sz 20) m r
  have H := (fa8 F).2 m a A hA
  --> H : nok (sz 20) m A = 1
  have e := (fa1 F).2.2.2 A hA
  --> e : 0 < eps A
  have z : 0 < Zn A := by unfold Zn; /-> ⊢ 0 < ↑(if A = 0 then 4 else if A = 1 then 5 else if A = 2 then 6 else 1) -/ split_ifs <;> norm_num
  have h1 := c.lo 1 oB nB A; have h2 := c.lo (-1) o1 n1 A; have h3 := c.lo (-1) o0 n0 A; have h4 := c.lo 1 o0 n0 A
  --> h1 : rlo (sz 20) m 1 oB nB A ≤ 1 * rs oB nB A r;  h2 : rlo (sz 20) m (-1) o1 n1 A ≤ -1 * rs o1 n1 A r
  --> h3 : rlo (sz 20) m (-1) o0 n0 A ≤ -1 * rs o0 n0 A r;  h4 : rlo (sz 20) m 1 o0 n0 A ≤ 1 * rs o0 n0 A r
  obtain ⟨-, u1, u2⟩ := c
  --> u1 : ut (sz 20) (m + 1) ≤ 1 / r;  u2 : m ≠ 0 → 1 / r ≤ ut (sz 20) m
  have u0 : 0 ≤ ut (sz 20) (m+1) := sq_nonneg _
  simp only [nok] at H
  generalize 1/r = u at *
  --> u : ℝ;  u1 : ut (sz 20) (m + 1) ≤ u;  u2 : m ≠ 0 → u ≤ ut (sz 20) m
  --> ⊢ 2 * (Zn A * u + rs o0 n0 A r) * x * q ≤ (B0 A + rs oB nB A r) * x ^ 2 + (eps A * u ^ 2 + k3 A - rs o1 n1 A r - Zn A * u) * q ^ 2
  generalize ut (sz 20) (m+1) = v at *
  --> v : ℝ;  u0 : 0 ≤ v;  u1 : v ≤ u
  have hb : B0 A + rlo (sz 20) m 1 oB nB A ≤ B0 A + rs oB nB A r := by linarith
  generalize B0 A + rlo (sz 20) m 1 oB nB A = b at *
  --> b : ℝ
  --> H : (if m < 300 then if 0 < b ∧ 0 ≤ k3 A + rlo (sz 20) m (-1) o1 n1 A ∧ 0 ≤ rlo (sz 20) m (-1) o0 n0 A ∧ -rlo (sz 20) m 1 o0 n0 A ≤ 2 * Zn A * v ∧ 0 < v ∧ b * Zn A ≤ (b * eps A - Zn A ^ 2) * v then 1 else 0 else if 0 < b ∧ max (Zn A * ut (sz 20) m - rlo (sz 20) m (-1) o0 n0 A) (-rlo (sz 20) m 1 o0 n0 A - Zn A * v) ^ 2 ≤ b * (eps A * v ^ 2 + (k3 A + rlo (sz 20) m (-1) o1 n1 A) - Zn A * ut (sz 20) m) then 1 else 0) = 1
  --> hb : b ≤ B0 A + rs oB nB A r
  have zu := mul_le_mul_of_nonneg_left u1 z.le
  --> zu : Zn A * v ≤ Zn A * u
  refine le_trans ?_ (add_le_add (mul_le_mul_of_nonneg_right hb (sq_nonneg x)) le_rfl)
  --> ⊢ 2 * (Zn A * u + rs o0 n0 A r) * x * q ≤ b * x ^ 2 + (eps A * u ^ 2 + k3 A - rs o1 n1 A r - Zn A * u) * q ^ 2
  split_ifs at H with m0 k k <;> try omega
  --> m0 : m < 300
  --> k : 0 < b ∧ 0 ≤ k3 A + rlo (sz 20) m (-1) o1 n1 A ∧ 0 ≤ rlo (sz 20) m (-1) o0 n0 A ∧ -rlo (sz 20) m 1 o0 n0 A ≤ 2 * Zn A * v ∧ 0 < v ∧ b * Zn A ≤ (b * eps A - Zn A ^ 2) * v
  --> H : 1 = 1
  · obtain ⟨p, a1, a2, a3, a4, a5⟩ := k
    --> p : 0 < b;  a1 : 0 ≤ k3 A + rlo (sz 20) m (-1) o1 n1 A;  a2 : 0 ≤ rlo (sz 20) m (-1) o0 n0 A
    --> a3 : -rlo (sz 20) m 1 o0 n0 A ≤ 2 * Zn A * v;  a4 : 0 < v;  a5 : b * Zn A ≤ (b * eps A - Zn A ^ 2) * v
    refine q_ok p ?_ x q
    --> ⊢ (Zn A * u + rs o0 n0 A r) ^ 2 ≤ b * (eps A * u ^ 2 + k3 A - rs o1 n1 A r - Zn A * u)
    have t1 : (Zn A*u + rs o0 n0 A r)^2 ≤ (Zn A*u)^2 := sq_le_sq' (by linarith) (by linarith)
    have t2 := nonneg_of_mul_nonneg_left ((mul_pos p z).le.trans a5) a4
    --> t2 : 0 ≤ b * eps A - Zn A ^ 2
    have t3 := mul_le_mul_of_nonneg_right (a5.trans (mul_le_mul_of_nonneg_left u1 t2)) (u0.trans u1)
    --> t3 : b * Zn A * u ≤ (b * eps A - Zn A ^ 2) * u * u
    have t4 : 0 ≤ b * (k3 A - rs o1 n1 A r) := mul_nonneg p.le (by linarith)
    linarith
  --> m0 : ¬m < 300
  --> k : 0 < b ∧ max (Zn A * ut (sz 20) m - rlo (sz 20) m (-1) o0 n0 A) (-rlo (sz 20) m 1 o0 n0 A - Zn A * v) ^ 2 ≤ b * (eps A * v ^ 2 + (k3 A + rlo (sz 20) m (-1) o1 n1 A) - Zn A * ut (sz 20) m)
  --> H : 1 = 1
  · have zv := mul_le_mul_of_nonneg_left (u2 (by omega)) z.le
    --> zv : Zn A * u ≤ Zn A * ut (sz 20) m
    have t : eps A * v^2 ≤ eps A * u^2 := by gcongr
    exact q_ok k.1 ((sq_le_sq' (neg_le.2 (le_max_of_le_right (by linarith))) (le_max_of_le_left (by linarith))).trans (k.2.trans (mul_le_mul_of_nonneg_left (by linarith) k.1.le))) x q

lemma tang {s} (h : 0 < s) (r d) : kk s r * (1 - (d-r)/s) ≤ kk s d := by
  rw [show kk s d = kk s r * exp (-((d-r)/s)) by unfold kk; rw [div_mul_eq_mul_div, ← exp_add]; congr 2; /-> ⊢ -d / s = -r / s + -((d - r) / s) -/ ring]
  --> ⊢ kk s r * (1 - (d - r) / s) ≤ kk s r * rexp (-((d - r) / s))
  exact mul_le_mul_of_nonneg_left (one_sub_le_exp_neg _) (kk_pos h _).le
lemma seca {s r d e} (h : 0 < s) (a : r ≤ d) (b : d ≤ e) : kk s d ≤ kk s r + (kk s e - kk s r)/(e-r)*(d-r) := by
  rcases a.eq_or_lt with rfl | k
  --> a : r ≤ r;  b : r ≤ e  ⊢ kk s r ≤ kk s r + (kk s e - kk s r) / (e - r) * (r - r)
  · simp
  --> k : r < d
  rw [← sub_le_iff_le_add', div_mul_eq_mul_div, le_div_iff₀ (by linarith)]
  --> ⊢ (kk s d - kk s r) * (e - r) ≤ (kk s e - kk s r) * (d - r)
  linear_combination mul_le_mul_of_nonneg_right (tang h d r) (sub_nonneg.2 b) + mul_le_mul_of_nonneg_right (tang h d e) (sub_nonneg.2 a)
section
variable {p : Space} {x y z a b c : ℝ}
def InB (p : Space) (x y z a b c : ℝ) := |p 0-x| ≤ a ∧ |p 1-y| ≤ b ∧ |p 2-z| ≤ c
lemma ax (h : |y-x| ≤ a) (w : ℝ) : max (|x-w|-a) 0 * max (|x-w|-a) 0 ≤ (y-w)*(y-w) ∧ (y-w)*(y-w) ≤ (|x-w|+a)*(|x-w|+a) := by
  rw [← abs_mul_abs_self (y-w)]
  --> ⊢ … ≤ |y - w| * |y - w| ∧ |y - w| * |y - w| ≤ (|x - w| + a) * (|x - w| + a)
  exact ⟨mul_self_le_mul_self (le_max_right ..) (max_le (by linarith [abs_sub_le x y w, abs_sub_comm x y]) (abs_nonneg _)), mul_self_le_mul_self (abs_nonneg _) (by linarith [abs_sub_le y x w])⟩
lemma dP (p : Space) (i) : ‖p-Pt i‖^2 = s3 (p 0-px i 0) (p 1-px i 1) (p 2-px i 2) := n3 ..
lemma InB.d (h : InB p x y z a b c) (i) : dlo i x y z a b c ≤ ‖p-Pt i‖^2 ∧ ‖p-Pt i‖^2 ≤ dhi i x y z a b c := by
  rw [dP]; /-> ⊢ dlo i x y z a b c ≤ s3 (p.ofLp 0 - px i 0) (p.ofLp 1 - px i 1) (p.ofLp 2 - px i 2) ∧ s3 (p.ofLp 0 - px i 0) (p.ofLp 1 - px i 1) (p.ofLp 2 - px i 2) ≤ dhi i x y z a b c -/ exact ⟨add_le_add (add_le_add (ax h.1 _).1 (ax h.2.1 _).1) (ax h.2.2 _).1, add_le_add (add_le_add (ax h.1 _).2 (ax h.2.1 _).2) (ax h.2.2 _).2⟩
lemma InB.lw (h : InB p x y z a b c) (w i) : low w i x y z a b c ≤ w * G i p := by
  rw [G_, low]; split_ifs with k
  --> k : 0 < w  ⊢ w * ke (sv i) (dhi i x y z a b c) ≤ w * kk (sv i) (‖p - Pt i‖ ^ 2)
  exacts [mul_le_mul_of_nonneg_left (kk_anti (svp i) (h.d i).2) k.le, mul_le_mul_of_nonpos_left (kk_anti (svp i) (h.d i).1) (not_lt.1 k)]
lemma InB.qu (h : InB p x y z a b c) (n) (i : ℕ → ℕ) (v s r T : ℕ → ℝ) (H : ∀ k, v k + s k * (‖p-Pt (i k)‖^2 - r k) ≤ T k) :
    ∑ k ∈ range n, (v k + s k * (s3 (x-px (i k) 0) (y-px (i k) 1) (z-px (i k) 2) - r k)) - 2 * (|∑ k ∈ range n, s k * (x-px (i k) 0)| * a + |∑ k ∈ range n, s k * (y-px (i k) 1)| * b + |∑ k ∈ range n, s k * (z-px (i k) 2)| * c)
      + min (∑ k ∈ range n, s k) 0 * s3 a b c ≤ ∑ k ∈ range n, T k := by
  have l {t a : ℝ} (h : |t| ≤ a) (f : ℕ → ℝ) : -2*|∑ k ∈ range n, f k| * a + min (∑ k ∈ range n, s k) 0 * (a*a) ≤ ∑ k ∈ range n, (f k * (2*t) + s k * t^2) := by
    rw [sum_add_distrib, ← sum_mul, ← sum_mul]; generalize ∑ k ∈ range n, f k = g; generalize ∑ k ∈ range n, s k = S
    --> g S : ℝ  ⊢ -2 * |g| * a + min S 0 * (a * a) ≤ g * (2 * t) + S * t ^ 2
    have a1 := neg_abs_le (g*t); rw [abs_mul] at a1
    --> a1 : -(|g| * |t|) ≤ g * t
    have a2 := mul_le_mul_of_nonneg_left h (abs_nonneg g)
    --> a2 : |g| * |t| ≤ |g| * a
    have a3 := mul_le_mul_of_nonpos_left (sq_le_sq' (abs_le.1 h).1 (abs_le.1 h).2) (min_le_right S 0)
    --> a3 : min S 0 * a ^ 2 ≤ min S 0 * t ^ 2
    have a4 := mul_le_mul_of_nonneg_right (min_le_left S 0) (sq_nonneg t)
    --> a4 : min S 0 * t ^ 2 ≤ S * t ^ 2
    linarith
  have := add_le_add (add_le_add (add_le_add (l h.1 fun k => s k * (x-px (i k) 0)) (l h.2.1 fun k => s k * (y-px (i k) 1))) (l h.2.2 fun k => s k * (z-px (i k) 2)))
    (le_refl (∑ k ∈ range n, (v k + s k * (s3 (x-px (i k) 0) (y-px (i k) 1) (z-px (i k) 2) - r k))))
  refine le_trans (le_of_eq (by rw [s3]; ring)) (this.trans ?_)
  --> ⊢ ∑ k ∈ range n, (s k * (x - px (i k) 0) * (2 * (p.ofLp 0 - x)) + s k * (p.ofLp 0 - x) ^ 2) + ∑ k ∈ range n, (s k * (y - px (i k) 1) * (2 * (p.ofLp 1 - y)) + s k * (p.ofLp 1 - y) ^ 2) + ∑ k ∈ range n, (s k * (z - px (i k) 2) * (2 * (p.ofLp 2 - z)) + s k * (p.ofLp 2 - z) ^ 2) + … ≤ ∑ k ∈ range n, T k
  simp only [← sum_add_distrib]; refine sum_le_sum fun k _ => le_trans (le_of_eq ?_) (H k)
  --> k : ℕ;  x✝ : k ∈ range n
  --> ⊢ … + s k * (p.ofLp 0 - x) ^ 2 + … + … + … = v k + s k * (‖p - Pt (i k)‖ ^ 2 - r k)
  simp only [dP, s3]; /-> ⊢ … + (v k + s k * ((x - px (i k) 0) * (x - px (i k) 0) + (y - px (i k) 1) * (y - px (i k) 1) + (z - px (i k) 2) * (z - px (i k) 2) - r k)) = v k + s k * ((p.ofLp 0 - px (i k) 0) * (p.ofLp 0 - px (i k) 0) + (p.ofLp 1 - px (i k) 1) * (p.ofLp 1 - px (i k) 1) + (p.ofLp 2 - px (i k) 2) * (p.ofLp 2 - px (i k) 2) - r k) -/ ring
lemma InB.bx (h : InB p x y z a b c) (t o n) : box t o n x y z a b c ≤ ∑ k ∈ range n, tc t (near (o+k)) * G (oP+near (o+k)) p := by
  simp only [box]
  refine h.qu n (fun k => oP+near (o+k)) _ _ _ _ fun k => ?_
  --> k : ℕ  ⊢ (long)
  generalize tc t _ = w; generalize oP+_ = i
  --> w : ℝ;  i : ℕ
  --> ⊢ w * ke (sv i) (if 0 < w then s3 (x - px i 0) (y - px i 1) (z - px i 2) else dlo i x y z a b c) + slope w i (if 0 < w then s3 (x - px i 0) (y - px i 1) (z - px i 2) else dlo i x y z a b c) (w * ke (sv i) (if 0 < w then s3 (x - px i 0) (y - px i 1) (z - px i 2) else dlo i x y z a b c)) x y z a b c * (‖p - Pt i‖ ^ 2 - if 0 < w then s3 (x - px i 0) (y - px i 1) (z - px i 2) else dlo i x y z a b c) ≤ w * (G i).f p
  simp only [slope, G_, ke_eq]; split_ifs with e
  --> e : 0 < w
  --> ⊢ w * kk (sv i) (s3 (x - px i 0) (y - px i 1) (z - px i 2)) + -(w * kk (sv i) (s3 (x - px i 0) (y - px i 1) (z - px i 2))) / sv i * (‖p - Pt i‖ ^ 2 - …) ≤ w * kk (sv i) (‖p - Pt i‖ ^ 2)
  · linear_combination mul_le_mul_of_nonneg_left (tang (svp i) (s3 (x-px i 0) (y-px i 1) (z-px i 2)) (‖p-Pt i‖^2)) e.le
  --> e : ¬0 < w
  --> ⊢ w * kk (sv i) (dlo i x y z a b c) + (w * kk (sv i) (dhi i x y z a b c) - w * kk (sv i) (dlo i x y z a b c)) / (dhi i x y z a b c - dlo i x y z a b c) * (‖p - Pt i‖ ^ 2 - dlo i x y z a b c) ≤ w * kk (sv i) (‖p - Pt i‖ ^ 2)
  · linear_combination mul_le_mul_of_nonpos_left (seca (svp i) (h.d i).1 (h.d i).2) (not_lt.1 e)
lemma half (h : |y-x| ≤ a) : |y-(x-a/2)| ≤ a/2 ∨ |y-(x+a/2)| ≤ a/2 := by
  simp only [abs_le] at *; /-> h : -a ≤ y - x ∧ y - x ≤ a  ⊢ -(a / 2) ≤ y - (x - a / 2) ∧ y - (x - a / 2) ≤ a / 2 ∨ -(a / 2) ≤ y - (x + a / 2) ∧ y - (x + a / 2) ≤ a / 2 -/ rcases le_total y x with k | k <;> [left; right] <;> constructor <;> linarith
lemma InB.tre (f t o n e) (h : InB p x y z a b c) (H : tree f t o n e x y z a b c ≠ 0) : 0 ≤ e + ∑ k ∈ range n, tc t (near (o+k)) * G (oP+near (o+k)) p := by
  induction f generalizing x y z a b c with
  --> H : tree 0 t o n e x y z a b c ≠ 0
  | zero => unfold tree at H; simp at H
  | succ f ih =>
    --> ih : ∀ {x y z a b c : ℝ}, InB p x y z a b c → tree f t o n e x y z a b c ≠ 0 → 0 ≤ e + ∑ k ∈ range n, tc t (near (o + k)) * (G (oP + near (o + k))).f p
    --> H : tree (f + 1) t o n e x y z a b c ≠ 0
    unfold tree at H; rw [if_neg f.succ_ne_zero, Nat.add_sub_cancel] at H
    split_ifs at H with k1 k2 k3 k k4 k k <;> try exact (H rfl).elim
    --> k1 : 0 < e + box t o n x y z a b c;  H : 1 ≠ 0
    · linarith [h.bx t o n]
    --> k1 : ¬0 < e + box t o n x y z a b c;  k2 : ¬(f + 1 = 1 ∧ x + y + z + ↑t < 1000000)
    --> k3 : b ≤ a ∧ c ≤ a;  k : ¬tree f t o n e (x - a / 2) y z (a / 2) b c = 0
    --> H : tree f t o n e (x + a / 2) y z (a / 2) b c ≠ 0
    · exact (half h.1).elim (fun l => ih ⟨l, h.2⟩ ‹_›) fun l => ih ⟨l, h.2⟩ H
    --> k1 : ¬0 < e + box t o n x y z a b c;  k2 : ¬(f + 1 = 1 ∧ x + y + z + ↑t < 1000000)
    --> k3 : ¬(b ≤ a ∧ c ≤ a);  k4 : c ≤ b;  k : ¬tree f t o n e x (y - b / 2) z a (b / 2) c = 0
    --> H : tree f t o n e x (y + b / 2) z a (b / 2) c ≠ 0
    · exact (half h.2.1).elim (fun l => ih ⟨h.1, l, h.2.2⟩ ‹_›) fun l => ih ⟨h.1, l, h.2.2⟩ H
    --> k1 : ¬0 < e + box t o n x y z a b c;  k2 : ¬(f + 1 = 1 ∧ x + y + z + ↑t < 1000000)
    --> k3 : ¬(b ≤ a ∧ c ≤ a);  k4 : ¬c ≤ b;  k : ¬tree f t o n e x y (z - c / 2) a b (c / 2) = 0
    --> H : tree f t o n e x y (z + c / 2) a b (c / 2) ≠ 0
    · exact (half h.2.2).elim (fun l => ih ⟨h.1, h.2.1, l⟩ ‹_›) fun l => ih ⟨h.1, h.2.1, l⟩ H
end
lemma space (F : Facts) {t} (ht : t < 2) (p : Space) : 0 ≤ t0 t + ∑ j ∈ range (tn t), tc t j * G (oP+j) p := by
  by_cases h : ∀ d, |p d| < 10100
  --> h : ∀ (d : Fin 3), |p.ofLp d| < 10100
  · have C (d : Fin 3) : ∃ i < nc, |p d - bm d i| ≤ bh d i := by
      obtain ⟨a, b, -⟩ := (fa9 F).1 d d.2
      --> a : bp (↑d) 0 ≤ -10100;  b : 10100 ≤ bp (↑d) nc
      have k := abs_lt.1 (h d)
      --> k : -10100 < p.ofLp d ∧ p.ofLp d < 10100
      obtain ⟨m, u, v, w⟩ := cover (fun i => bp d i ≤ p d) (by linarith) nc
      --> m : ℕ;  u : m ≤ nc;  v : bp (↑d) m ≤ p.ofLp d;  w : m < nc → ¬bp (↑d) (m + 1) ≤ p.ofLp d
      have l : m < nc := u.lt_of_ne (by rintro rfl; /-> u : nc ≤ nc;  v : bp (↑d) nc ≤ p.ofLp d;  w : nc < nc → ¬bp (↑d) (nc + 1) ≤ p.ofLp d  ⊢ False -/ linarith)
      exact ⟨m, l, by have := not_le.1 (w l); rw [abs_le, bm, bh]; /-> this : p.ofLp d < bp (↑d) (m + 1)  ⊢ -((bp (↑d) (m + 1) - bp (↑d) m) / 2) ≤ p.ofLp d - (bp (↑d) m + bp (↑d) (m + 1)) / 2 ∧ p.ofLp d - (bp (↑d) m + bp (↑d) (m + 1)) / 2 ≤ (bp (↑d) (m + 1) - bp (↑d) m) / 2 -/ constructor <;> linarith⟩
    obtain ⟨i, a, a'⟩ := C 0; obtain ⟨j, b, b'⟩ := C 1; obtain ⟨k, c, c'⟩ := C 2
    --> i : ℕ;  a : i < nc;  a' : |p.ofLp 0 - bm (↑0) i| ≤ bh (↑0) i;  j : ℕ;  b : j < nc
    --> b' : |p.ofLp 1 - bm (↑1) j| ≤ bh (↑1) j;  k : ℕ;  c : k < nc;  c' : |p.ofLp 2 - bm (↑2) k| ≤ bh (↑2) k
    have B : InB p (bm 0 i) (bm 1 j) (bm 2 k) (bh 0 i) (bh 1 j) (bh 2 k) := ⟨a', b', c'⟩
    obtain ⟨u, v⟩ := (fa10 F _ (Nat.mod_lt ((i*nc+j)*nc+k) (by norm_num)) i a j b k c t ht).resolve_left (by simp)
    --> u : ∀ u < nn t i j k, near (no t i j k + u) < tn t ∧ ∀ v < u, near (no t i j k + v) < near (no t i j k + u)
    --> v : cell t (no t i j k) (nn t i j k) (bm 0 i) (bm 1 j) (bm 2 k) (bh 0 i) (bh 1 j) (bh 2 k) ≠ 0
    simp only [cell] at v
    --> v : tree 80 t (no t i j k) (nn t i j k) (t0 t + ∑ x ∈ range (tn t), low (tc t x) (oP + x) (bm 0 i) (bm 1 j) (bm 2 k) (bh 0 i) (bh 1 j) (bh 2 k) - ∑ x ∈ range (nn t i j k), low (tc t (near (no t i j k + x))) (oP + near (no t i j k + x)) (bm 0 i) (bm 1 j) (bm 2 k) (bh 0 i) (bh 1 j) (bh 2 k)) (bm 0 i) (bm 1 j) (bm 2 k) (bh 0 i) (bh 1 j) (bh 2 k) ≠ 0
    have w := B.tre _ _ _ _ _ v
    --> w : 0 ≤ t0 t + ∑ x ∈ range (tn t), low (tc t x) (oP + x) (bm 0 i) (bm 1 j) (bm 2 k) (bh 0 i) (bh 1 j) (bh 2 k) - ∑ x ∈ range (nn t i j k), low (tc t (near (no t i j k + x))) (oP + near (no t i j k + x)) (bm 0 i) (bm 1 j) (bm 2 k) (bh 0 i) (bh 1 j) (bh 2 k) + ∑ k_1 ∈ range (nn t i j k), tc t (near (no t i j k + k_1)) * (G (oP + near (no t i j k + k_1))).f p
    have := sum_le_sum_of_subset_of_nonneg (s := (range (nn t i j k)).image fun u => near (no t i j k+u)) (t := range (tn t))
      (image_subset_iff.2 fun m l => mem_range.2 (u m (mem_range.1 l)).1) fun j _ _ => sub_nonneg.2 (B.lw (tc t j) (oP+j))
    --> this : ∑ i_1 ∈ image (fun u => near (no t i j k + u)) (range (nn t i j k)), (tc t i_1 * (G (oP + i_1)).f p - low (tc t i_1) (oP + i_1) (bm 0 i) (bm 1 j) (bm 2 k) (bh 0 i) (bh 1 j) (bh 2 k)) ≤ ∑ i_1 ∈ range (tn t), (tc t i_1 * (G (oP + i_1)).f p - low (tc t i_1) (oP + i_1) (bm 0 i) (bm 1 j) (bm 2 k) (bh 0 i) (bh 1 j) (bh 2 k))
    rw [sum_image (StrictMonoOn.injOn fun m _ n l e => (u n (mem_range.1 l)).2 m e), sum_sub_distrib, sum_sub_distrib] at this
    --> this : ∑ x ∈ range (nn t i j k), tc t (near (no t i j k + x)) * (G (oP + near (no t i j k + x))).f p - ∑ x ∈ range (nn t i j k), low (tc t (near (no t i j k + x))) (oP + near (no t i j k + x)) (bm 0 i) (bm 1 j) (bm 2 k) (bh 0 i) (bh 1 j) (bh 2 k) ≤ ∑ x ∈ range (tn t), tc t x * (G (oP + x)).f p - ∑ x ∈ range (tn t), low (tc t x) (oP + x) (bm 0 i) (bm 1 j) (bm 2 k) (bh 0 i) (bh 1 j) (bh 2 k)
    linarith
  --> h : ¬∀ (d : Fin 3), |p.ofLp d| < 10100
  · push Not at h; obtain ⟨d, h⟩ := h
    --> d : Fin 3;  h : 10100 ≤ |p.ofLp d|
    refine ((fa9 F).2 t ht).trans (add_le_add le_rfl (sum_le_sum fun j m => ?_))
    --> j : ℕ;  m : j ∈ range (tn t)
    --> ⊢ min (tc t j) 0 * ke (sv (oP + j)) 100000000 ≤ tc t j * (G (oP + j)).f p
    have b := ((fa9 F).1 d d.2).2.2 j ((mem_range.1 m).trans_le (by unfold tn; /-> ⊢ (if t = 0 then nP + n1 + nj else nP) ≤ if 0 = 0 then nP + n1 + nj else nP -/ split_ifs <;> omega))
    --> b : |px (oP + j) ↑d| ≤ 100
    have c := co_le p (Pt (oP+j)) d
    --> c : (p.ofLp d - (Pt (oP + j)).ofLp d) ^ 2 ≤ ‖p - Pt (oP + j)‖ ^ 2
    rw [show Pt (oP+j) d = px (oP+j) d by fin_cases d <;> rfl, ← sq_abs] at c
    --> c : |p.ofLp d - px (oP + j) ↑d| ^ 2 ≤ ‖p - Pt (oP + j)‖ ^ 2
    rw [G_]
    --> ⊢ min (tc t j) 0 * ke (sv (oP + j)) 100000000 ≤ tc t j * kk (sv (oP + j)) (‖p - Pt (oP + j)‖ ^ 2)
    exact (mul_le_mul_of_nonpos_left (kk_anti (svp _) (by nlinarith [abs_sub_abs_le_abs_sub (p d) (px (oP+j) d)])) (min_le_right ..)).trans (mul_le_mul_of_nonneg_right (min_le_left ..) (kk_pos (svp _) _).le)
def ga (o n A : ℕ) : O := ∑ k ∈ range n, if tag (o+k) = A then co (o+k) • G (o+k) else 0
lemma ga_ {A} (h : A < 7) (o n x) : ga o n A x = rs o n A ‖x-Rv A‖ := by
  rw [ga, O.sum_, rs]; sx k l; /-> k : ℕ;  l : k < n  ⊢ (if tag (o + k) = A then co (o + k) • G (o + k) else 0).f x = if A = 7 ∨ tag (o + k) = A then co (o + k) * kk (sv (o + k)) (‖x - Rv A‖ ^ 2) else 0 -/ by_cases e : tag (o+k) = A <;> simp [e, h.ne, G_, Pt, px, h, Rv]
lemma ga_s {o n} (h : ∀ k < n, tag (o+k) < 7) : ∑ A ∈ range 7, ga o n A = gs o n := by
  simp only [ga, gs, lc]; rw [sum_comm]; sx k l; /-> k : ℕ;  l : k < n  ⊢ (∑ x ∈ range 7, if tag (o + k) = x then co (o + k) • G (o + k) else 0) = co (o + k) • G (o + k) -/ simp [h k l]
lemma gs_add (o n m) : gs o (n+m) = gs o n + gs (o+n) m := by simp [gs, lc, sum_range_add, add_assoc]
lemma pot (F : Facts) (X q : O) : Sv (X*X) (gs oJ nj) - Vl (X*X) + 2 * Sv (X*q) (gs oJ nv) - Sv (X*X) (gs oB nB) - (∑ A ∈ range 7, B0 A) * Sv X X
    - (k4 + ∑ A ∈ range 7, k3 A) * Sv q q - (theta + 4 * ∑ A ∈ range 7, eps A) * Tv q q - ∑ j ∈ range nP, co (oP+j) * Sv q (G (oP+j))^2
    ≤ Sv ((X+q)*(X+q)) (gs oJ nj) - Vl ((X+q)*(X+q)) := by
  have a := sum_le_sum fun A (m : A ∈ range 7) => (inv_mul_le_iff₀ ((fa1 F).2.2.2 A (mem_range.1 m))).1 <| hardy q (Rv A)
    ((((((((Nu_hi (Rv A) ((2:ℝ) • (X*q) + q*q)).cm (Zn A)).add ((Sv_hi (X*q) (ga o0 n0 A)).cm 2)).add (Sv_hi (q*q) (ga o1 n1 A))).sub (Sv_hi (X*X) (ga oB nB A))).sub ((Sv_hi X X).cm (B0 A))).sub ((Sv_hi q q).cm (k3 A))).cm (eps A)⁻¹) fun x h => by
      --> A : ℕ;  m : A ∈ range 7;  x : Space;  h : 0 < ‖x - Rv A‖
      --> ⊢ (eps A)⁻¹ * (Zn A * (1 / ‖x - Rv A‖ * (2 • (X * q) + q * q).f x) + 2 * ((X * q).f x * (ga o0 n0 A).f x) + (q * q).f x * (ga o1 n1 A).f x - (X * X).f x * (ga oB nB A).f x - B0 A * (X.f x * X.f x) - k3 A * (q.f x * q.f x)) ≤ (1 / ‖x - Rv A‖) ^ 2 * q.f x ^ 2
      have l := mem_range.1 m
      --> l : A < 7
      rw [inv_mul_le_iff₀ ((fa1 F).2.2.2 A l)]; simp only [O.add_, O.mul_, O.smul_, ga_ l]
      --> ⊢ Zn A * (1 / ‖x - Rv A‖ * (2 * (X.f x * q.f x) + q.f x * q.f x)) + 2 * (X.f x * q.f x * rs o0 n0 A ‖x - Rv A‖) + q.f x * q.f x * rs o1 n1 A ‖x - Rv A‖ - X.f x * X.f x * rs oB nB A ‖x - Rv A‖ - B0 A * (X.f x * X.f x) - k3 A * (q.f x * q.f x) ≤ eps A * ((1 / ‖x - Rv A‖) ^ 2 * q.f x ^ 2)
      linear_combination n_ok F l h (X x) (q x)
  --> a : ∑ i ∈ range 7, (Zn i * (Nu (Rv i)) (2 • (X * q) + q * q) + 2 * (Sv (X * q)) (ga o0 n0 i) + (Sv (q * q)) (ga o1 n1 i) - (Sv (X * X)) (ga oB nB i) - B0 i * (Sv X) X - k3 i * (Sv q) q) ≤ ∑ i ∈ range 7, eps i * (4 * (Tv q) q)
  simp only [sum_add_distrib, sum_sub_distrib, ← sum_mul, ← mul_sum, ← map_sum, ← Vl_eq, ga_s (fa4 F).1, ga_s (fa4 F).2.1, ga_s (fa4 F).2.2] at a
  --> a : Vl (2 • (X * q) + q * q) + 2 * (Sv (X * q)) (gs o0 n0) + (Sv (q * q)) (gs o1 n1) - (Sv (X * X)) (gs oB nB) - (∑ i ∈ range 7, B0 i) * (Sv X) X - (∑ i ∈ range 7, k3 i) * (Sv q) q ≤ (∑ i ∈ range 7, eps i) * (4 * (Tv q) q)
  have b := HI.zero.le (((Sv_hi q q).cm k4).add (Sv_hi (q*q) (gs oP (nP+n1+nj)))) fun x => by
    --> x : Space  ⊢ 0 ≤ k4 * (q.f x * q.f x) + (q * q).f x * (gs oP (nP + n1 + nj)).f x
    have := mul_nonneg (space F (t := 0) (by simp) x) (mul_self_nonneg (q x))
    --> this : 0 ≤ (t0 0 + ∑ j ∈ range (tn 0), tc 0 j * (G (oP + j)).f x) * (q.f x * q.f x)
    simp only [t0, tn, tc, if_true] at this; simp only [gs, lc, O.sum_, O.smul_, O.mul_]; /-> this : 0 ≤ (k4 + ∑ x_1 ∈ range (nP + n1 + nj), co (oP + x_1) * (G (oP + x_1)).f x) * (q.f x * q.f x)  ⊢ 0 ≤ k4 * (q.f x * q.f x) + q.f x * q.f x * ∑ i ∈ range (nP + n1 + nj), co (oP + i) * (G (oP + i)).f x -/ linarith
  --> b : 0 ≤ k4 * (Sv q) q + (Sv (q * q)) (gs oP (nP + n1 + nj))
  rw [gs_add, gs_add, ← add_assoc oP, ← o1, ← oJ] at b
  --> b : 0 ≤ k4 * (Sv q) q + (Sv (q * q)) (gs oP nP + gs o1 n1 + gs oJ nj)
  have c := (HI.sum (range nP) fun j _ => (hi ((G (oP+j)).bd.int (Tv_hi q q).1)).cm (co (oP+j) * sv (oP+j)/2)).le ((Tv_hi q q).cm theta) fun x => by
    --> x : Space
    --> ⊢ ∑ i ∈ range nP, co (oP + i) * sv (oP + i) / 2 * ((G (oP + i)).f x * ∑ k, pd k q.f x * pd k q.f x) ≤ theta * ∑ k, pd k q.f x * pd k q.f x
    simp only [← mul_assoc, ← sum_mul]
    --> ⊢ (∑ i ∈ range nP, co (oP + i) * sv (oP + i) / 2 * (G (oP + i)).f x) * ∑ k, pd k q.f x * pd k q.f x ≤ …
    refine mul_le_mul_of_nonneg_right ?_ (sum_nonneg fun _ _ => mul_self_nonneg _)
    --> ⊢ ∑ i ∈ range nP, co (oP + i) * sv (oP + i) / 2 * (G (oP + i)).f x ≤ theta
    simpa [t0, tn, tc] using space F (t := 1) (by simp) x
  --> c : ∑ i ∈ range nP, co (oP + i) * sv (oP + i) / 2 * ∫ (x : Space), (G (oP + i)).f x * ∑ k, pd k q.f x * pd k q.f x ≤ theta * (Tv q) q
  have d : Sv (q*q) (gs oP nP) ≤ ∑ j ∈ range nP, co (oP+j) * Sv q (G (oP+j))^2 + theta * Tv q q := by
    refine le_trans ?_ (add_le_add le_rfl c)
    --> ⊢ (Sv (q * q)) (gs oP nP) ≤ … + ∑ i ∈ range nP, co (oP + i) * sv (oP + i) / 2 * ∫ (x : Space), (G (oP + i)).f x * ∑ k, pd k q.f x * pd k q.f x
    rw [gs, ← lc_r, ← sum_add_distrib]; refine sum_le_sum fun j m => ?_
    --> j : ℕ;  m : j ∈ range nP
    --> ⊢ co (oP + j) * (Sv (q * q)) (G (oP + j)) ≤ … + co (oP + j) * sv (oP + j) / 2 * ∫ (x : Space), (G (oP + j)).f x * ∑ k, pd k q.f x * pd k q.f x
    rw [Sv_c, G]; /-> ⊢ co (oP + j) * (Sv (Ga (sv (oP + j)) (Pt (oP + j)))) (q * q) ≤ co (oP + j) * (Sv q) (Ga (sv (oP + j)) (Pt (oP + j))) ^ 2 + co (oP + j) * sv (oP + j) / 2 * ∫ (x : Space), (Ga (sv (oP + j)) (Pt (oP + j))).f x * ∑ k, pd k q.f x * pd k q.f x -/ linear_combination mul_le_mul_of_nonneg_left (poin q (svp (oP+j)) (Pt (oP+j))) (fa6 F j (mem_range.1 m)).le
  rw [nv, gs_add, ← o0]
  --> ⊢ … + 2 * (Sv (X * q)) (gs oJ nj + gs o0 n0) - (Sv (X * X)) (gs oB nB) - (∑ A ∈ range 7, B0 A) * (Sv X) X - … - … - … ≤ …
  simp only [add_mul, mul_add, map_add, map_smul, smul_eq_mul, LinearMap.add_apply, mul_comm q X] at a b ⊢
  --> a : 2 * Vl (X * q) + Vl (q * q) + 2 * (Sv (X * q)) (gs o0 n0) + (Sv (q * q)) (gs o1 n1) - (Sv (X * X)) (gs oB nB) - (∑ i ∈ range 7, B0 i) * (Sv X) X - (∑ i ∈ range 7, k3 i) * (Sv q) q ≤ …
  --> b : 0 ≤ k4 * (Sv q) q + ((Sv (q * q)) (gs oP nP) + (Sv (q * q)) (gs o1 n1) + (Sv (q * q)) (gs oJ nj))
  --> ⊢ … + (2 * (Sv (X * q)) (gs oJ nj) + 2 * (Sv (X * q)) (gs o0 n0)) - (Sv (X * X)) (gs oB nB) - (∑ A ∈ range 7, B0 A) * (Sv X) X - (k4 * (Sv q) q + (∑ A ∈ range 7, k3 A) * (Sv q) q) - (theta * (Tv q) q + (4 * ∑ A ∈ range 7, eps A) * (Tv q) q) - … ≤ (Sv (X * X)) (gs oJ nj) + (Sv (X * q)) (gs oJ nj) + ((Sv (X * q)) (gs oJ nj) + (Sv (q * q)) (gs oJ nj)) - (Vl (X * X) + Vl (X * q) + (Vl (X * q) + Vl (q * q)))
  linarith
end Numerics
end
noncomputable section
open MeasureTheory Finset Real
namespace Numerics
def Cc : BF O := (1/(4*π)) • Cv
lemma Cc_c (f g) : Cc f g = Cc g f := by simp [Cc, Cv_c f g]
lemma CG_eq (i j) : CG i j = Cc (G i) (G j) := by
  simp only [CG, Cc, LinearMap.smul_apply, smul_eq_mul, G, Ga_C (svp i) (svp j), ce_eq (add_pos (svp i) (svp j)), DD_eq]; /-> ⊢ cb (sv i + sv j) (‖Pt i - Pt j‖ ^ 2) / (4 * π) = 1 / (4 * π) * cb (sv i + sv j) (‖Pt i - Pt j‖ ^ 2) -/ ring
def Sp := Submodule.span ℝ (Set.range G)
lemma Sp_G (i) : G i ∈ Sp := Submodule.subset_span ⟨i, rfl⟩
lemma Sp_lc {n c u} (h : ∀ i, u i ∈ Sp) : lc n c u ∈ Sp := Sp.sum_mem fun i _ => Sp.smul_mem _ (h i)
lemma cmet (q) {r} (h : r ∈ Sp) : -2 * Sv q r ≤ Tv q q + Cc r r := by
  obtain ⟨c, rfl⟩ := Finsupp.mem_span_range_iff_exists_finsupp.1 h
  --> c : ℕ →₀ ℝ;  h : (c.sum fun i a => a • G i) ∈ Sp
  --> ⊢ -2 * (Sv q) (c.sum fun i a => a • G i) ≤ (Tv q) q + (Cc (c.sum fun i a => a • G i)) (c.sum fun i a => a • G i)
  refine (cmetric q c.support sv c Pt svp).trans_eq ?_
  --> ⊢ (Tv q) q + ∑ i ∈ c.support, ∑ j ∈ c.support, c i * c j / (4 * π) * cb (sv i + sv j) (‖Pt i - Pt j‖ ^ 2) = …
  rw [Finsupp.sum, LinearMap.map_sum₂]; simp only [map_sum]; congr 1
  --> ⊢ … = ∑ x ∈ c.support, ∑ x_1 ∈ c.support, (Cc (c x • G x)) (c x_1 • G x_1)
  refine sum_congr rfl fun i _ => sum_congr rfl fun j _ => ?_
  --> i : ℕ;  x✝¹ : i ∈ c.support;  j : ℕ;  x✝ : j ∈ c.support
  --> ⊢ c i * c j / (4 * π) * cb (sv i + sv j) (‖Pt i - Pt j‖ ^ 2) = (Cc (c i • G i)) (c j • G j)
  simp only [map_smul, Cc, LinearMap.smul_apply, smul_eq_mul, G, Ga_C (svp i) (svp j)]; /-> ⊢ … = c j * (c i * (1 / (4 * π) * cb (sv i + sv j) (‖Pt i - Pt j‖ ^ 2))) -/ ring
def Vt := gs oJ nv
def HB : BF O := hh + (LinearMap.mul ℝ O).compr₂ (Sv (gs oJ nj) - Sv (gs oB nB) - k2⁻¹ • Sv (Vt*Vt)) + (kap - ∑ A ∈ range 7, B0 A) • Sv
lemma HB_eq (f g) : HB f g = hh f g + Sv (f*g) (gs oJ nj) - Sv (f*g) (gs oB nB) + (kap - ∑ A ∈ range 7, B0 A) * Sv f g - Sv (f*g) (Vt*Vt) / k2 := by
  simp [HB, Sv_c (f*g)]; /-> ⊢ (hh f) g + ((Sv (gs oJ nj)) (f * g) - (Sv (gs oB nB)) (f * g) - k2⁻¹ * (Sv (Vt * Vt)) (f * g)) + … = (hh f) g + (Sv (gs oJ nj)) (f * g) - (Sv (gs oB nB)) (f * g) + (kap - ∑ A ∈ range 7, B0 A) * (Sv f) g - (Sv (Vt * Vt)) (f * g) / k2 -/ ring
lemma Hp0_eq (i j) : Hp0 (max i j) (min i j) = HB (G i) (G j) := by
  rw [← symtab (f := fun i j => HB (G i) (G j)) (by simp only [HB_eq, hh_eq, mul_comm (G j), Tv_c (G j), Sv_c (G j)]), Hp0, if_pos min_le_max]
  --> ⊢ H1 (max i j) (min i j) + IV oJ nj (max i j) (min i j) - IV oB nB (max i j) (min i j) + (kap - ∑ A ∈ range 7, B0 A) * OV (max i j) (min i j) - (OV (max i j) (min i j) * ∑ k ∈ range nv, ∑ l ∈ range (k + 1), VV k l * K4 (max i j) (min i j) (oJ + k) (oJ + l)) / k2 = (HB (G (max i j))) (G (min i j))
  generalize max i j = a; generalize min i j = b
  --> a b : ℕ
  --> ⊢ H1 a b + IV oJ nj a b - IV oB nB a b + (kap - ∑ A ∈ range 7, B0 A) * OV a b - (OV a b * ∑ k ∈ range nv, ∑ l ∈ range (k + 1), VV k l * K4 a b (oJ + k) (oJ + l)) / k2 = (HB (G a)) (G b)
  rw [HB_eq, H1_eq, IV_eq, IV_eq, ← OV_eq]; congr 2
  --> ⊢ OV a b * ∑ k ∈ range nv, ∑ l ∈ range (k + 1), VV k l * K4 a b (oJ + k) (oJ + l) = (Sv (G a * G b)) (Vt * Vt)
  refine Eq.trans ?_ (lc_2 ((LinearMap.mul ℝ O).compr₂ (Sv (G a*G b))) _ _ _ _ _ _).symm
  --> ⊢ … = ∑ i ∈ range nv, ∑ j ∈ range nv, co (oJ + i) * co (oJ + j) * (((LinearMap.mul ℝ O).compr₂ (Sv (G a * G b))) (G (oJ + i))) (G (oJ + j))
  simp only [LinearMap.compr₂_apply, LinearMap.mul_apply']
  --> ⊢ … = ∑ i ∈ range nv, ∑ j ∈ range nv, co (oJ + i) * co (oJ + j) * (Sv (G a * G b)) (G (oJ + i) * G (oJ + j))
  rw [← dbl_sum _ _ fun k l => by rw [mul_comm (co _), mul_comm (G (oJ+k))]]
  --> ⊢ … = ∑ i ∈ range nv, ∑ j ∈ range (i + 1), dbl i j (co (oJ + i) * co (oJ + j) * …)
  simp only [mul_sum, ← K4_eq, VV, dbl]; sx k h; sx l h; /-> k : ℕ;  h✝ : k < nv;  l : ℕ;  h : l < k + 1  ⊢ (long) -/ split_ifs <;> ring
lemma H0_eq (a b) : Hp2 0 a b = HB (chi a) (chi b) := by simp only [Hp2, Hp1, if_true, Hp0_eq, lc_r, lc_l, chi_e]
lemma Ht_eq (a b) : Hp2 1 a b = Tv (chi a) (chi b) := by simp only [Hp2, Hp1, one_ne_zero, if_false, TT_eq, lc_r, lc_l, chi_e]
lemma hdl (n x) : HQ n x dl (∑ i ∈ range n, x i * x i) := sr fun i h => by simp [dl, h]
lemma hker {n x} {A : ℕ → ℕ → ℝ} (h : ∀ i < n, ∑ j ∈ range n, A i j * x j = 0) : HQ n x A 0 :=
  sum_eq_zero fun i m => by simp only [mul_assoc, ← mul_sum, h i (mem_range.1 m), mul_zero]
lemma proj (F : Facts) (f : O) : ∃ y q, f = lc na y chi + q ∧ ∀ a < na, if a < nl then Sv q (chi a) = 0 else Tv q (chi a) = 0 := by
  obtain ⟨y, h⟩ := solve (n := na) (fun a b => if a < nl then 10000 * SS a b else Hp2 1 a b) (fun x h => by
    --> x : ℕ → ℝ;  h : ∀ i < na, ∑ j ∈ range na, (if i < nl then 10000 * SS i j else Hp2 1 i j) * x j = 0
    --> ⊢ ∑ i ∈ range na, x i * x i ≤ 0
    have := ((hker h).sub ((hdl _ x).cm _)).pos (fa14 F); linarith) fun a => if a < nl then 10000 * Sv (chi a) f else Tv (chi a) f
  --> y : ℕ → ℝ
  --> h : ∀ i < na, lc na (fun b => if i < nl then 10000 * SS i b else Hp2 1 i b) y = if i < nl then 10000 * (Sv (chi i)) f else (Tv (chi i)) f
  refine ⟨y, f - lc na y chi, by abel, fun a k => ?_⟩
  --> a : ℕ;  k : a < na
  --> ⊢ if a < nl then (Sv (f - lc na y chi)) (chi a) = 0 else (Tv (f - lc na y chi)) (chi a) = 0
  have := h a k
  --> this : lc na (fun b => if a < nl then 10000 * SS a b else Hp2 1 a b) y = if a < nl then 10000 * (Sv (chi a)) f else (Tv (chi a)) f
  rw [lc] at this; simp only [smul_eq_mul, SS_eq, Ht_eq] at this
  --> this : ∑ x ∈ range na, (if a < nl then 10000 * (Sv (chi a)) (chi x) else (Tv (chi a)) (chi x)) * y x = …
  rw [Sv_c, Tv_c, map_sub, map_sub]
  --> ⊢ if a < nl then (Sv (chi a)) f - (Sv (chi a)) (lc na y chi) = 0 else (Tv (chi a)) f - (Tv (chi a)) (lc na y chi) = 0
  split_ifs at this ⊢ <;> simp only [mul_assoc, ← mul_sum, mul_comm _ (y _), mul_left_comm (y _), lc_r] at this <;> linarith
def fit (a : ℕ) := lc nb (Fi a) G
def MV : O →ₗ[ℝ] O := LinearMap.mulLeft ℝ Vt
lemma LF_eq (a i) : LF a i = Sv (fit a - (2:ℝ) • MV (chi a)) (G i) := by
  have (m : ℕ) : VG i m = (Sv (G i) ∘ₗ MV) (G m) := by rw [VG, IV_eq]; change It (_ * _ * Vt) = It (_ * (Vt * _)); /-> ⊢ It (G m * G i * Vt) = It (G i * (Vt * G m)) -/ ac_rfl
  simp only [LF, OV_eq, this, lc_r, chi_e]; /-> ⊢ (Sv (G i)) (lc nb (Fi a) G) - 2 * (Sv (G i) ∘ₗ MV) (chi a) = (Sv (fit a - 2 • MV (chi a))) (G i) -/ simp [Sv_c _ (G i), fit]
lemma RK_L (F : Facts) (L : O →ₗ[ℝ] ℝ) (q) : ∑ j ∈ range nj, ∑ m ∈ range nq, KU q j m * L (G (oJ+j) * G m) = L (RK q) := by
  rw [RK, map_sum]; sx j h
  --> j : ℕ;  h : j < nj
  --> ⊢ ∑ m ∈ range nq, KU q j m * L (G (oJ + j) * G m) = L (G (oJ + j) * lc M (fun p => KA j p q) chi)
  simp only [KU, sum_mul, lc, mul_sum, map_sum]; rw [sum_comm]; sx p k
  --> p : ℕ;  k : p < M
  --> ⊢ ∑ x ∈ range nq, KA j p q * U p x * L (G (oJ + j) * G x) = L (G (oJ + j) * KA j p q • chi p)
  simp [← chi_q F k, lc, mul_sum, mul_smul_comm, mul_assoc]
lemma RC_eq (F : Facts) (q a) : RC q a = Sv (RK q) (chi a) := by
  have (i : ℕ) : RG q i = Sv (RK q) (G i) := by simp only [RG, G3, I3_eq, Sv_c _ (G i), RK_L F]
  simp only [RC, this, lc_r, chi_e]
def pr (q : ℕ) := lc na (RC q) chi
lemma YM_eq (F : Facts) (p q) : YM p q = X1 p q + 1/(4*k5) * (Sv (RK p) (RK q) + Sv (pr p) (pr q) - 2 * Sv (RK p) (pr q)) := by
  have a (k n) : R1 k n p = Sv (RK p) (G (oJ+k) * G n) := by simp only [R1, G4, K4_eq]; /-> ⊢ ∑ x ∈ range nj, ∑ x_1 ∈ range nq, KU p x x_1 * (Sv (G (oJ + x) * G x_1)) (G (oJ + k) * G n) = (Sv (RK p)) (G (oJ + k) * G n) -/ exact RK_L F (Sv.flip _) p
  have b (a) : RD p a = Sv (pr p - (2:ℝ) • RK p) (chi a) := by simp only [RD, SS_eq, lc_l]; /-> ⊢ (Sv (lc na (RC p) chi)) (chi a) - 2 * RC p a = (Sv (pr p - 2 • RK p)) (chi a) -/ simp [pr, RC_eq F p a]
  simp only [YM, a, b, RK_L F]; simp only [lc_r]; simp [pr]; /-> ⊢ ((Sv (RK p)) (RK q) + ((Sv (lc na (RC p) chi)) (lc na (RC q) chi) - 2 * (Sv (RK p)) (lc na (RC q) chi))) / (4 * k5) = k5⁻¹ * 4⁻¹ * ((Sv (RK p)) (RK q) + (Sv (lc na (RC p) chi)) (lc na (RC q) chi) - 2 * (Sv (RK p)) (lc na (RC q) chi)) -/ ring
def ph (w : ℕ) : O := if w < na then fit w else -G (ns+(w-na))
def ze (w : ℕ) := lc na (Lt w) chi
def rr (w : ℕ) := lc na (Lr w) chi
lemma NF_eq (v w) : NF v w = 2 * Sv (ph v) (ze w) + Tv (ze v) (ze w) + 2 * Sv (rr v) (ze w) + 2 * Cc (ph v) (rr w) + Cc (rr v) (rr w) + Cc (ph v) (ph w) := by
  have cx (i a) : CX i a = Cc (G i) (chi a) := by simp only [CX, CG_eq, lc_r, chi_e]
  have fs (a) : FS v a = Sv (ph v) (chi a) := by simp only [FS, SG_eq, lc_l, ph, fit]; /-> ⊢ (if v < na then (Sv (lc nb (Fi v) G)) (chi a) else -(Sv (G (ns + (v - na)))) (chi a)) = (Sv (if v < na then lc nb (Fi v) G else -G (ns + (v - na)))) (chi a) -/ split_ifs <;> simp
  have fc (a) : FC v a = Cc (ph v) (chi a) := by simp only [FC, cx, lc_l, ph, fit]; /-> ⊢ (if v < na then (Cc (lc nb (Fi v) G)) (chi a) else -(Cc (G (ns + (v - na)))) (chi a)) = (Cc (if v < na then lc nb (Fi v) G else -G (ns + (v - na)))) (chi a) -/ split_ifs <;> simp
  have fg (v j) : FG v j = Cc (ph v) (G j) := by simp only [FG, CG_eq, lc_r, ph, fit, Cc_c _ (G j)]; /-> ⊢ (if v < na then (Cc (G j)) (lc nb (Fi v) G) else -(Cc (G j)) (G (ns + (v - na)))) = (Cc (G j)) (if v < na then lc nb (Fi v) G else -G (ns + (v - na))) -/ split_ifs <;> simp
  unfold NF; congr 1
  --> ⊢ ∑ a ∈ range na, (Lt w a * NT v a + Lr w a * NR v a) = …
  · simp only [NT, NR, fs, fc, CC, cx, Ht_eq, SS_eq, sum_add_distrib, mul_assoc, ← mul_sum, lc_l, chi_e]
    --> ⊢ ∑ x ∈ range na, Lt w x * (2 * (Sv (ph v)) (chi x) + ((Tv (lc na (Lt v) chi)) (chi x) + 2 * (Sv (lc na (Lr v) chi)) (chi x))) + ∑ x ∈ range na, Lr w x * (2 * (Cc (ph v)) (chi x) + (Cc (lc na (Lr v) chi)) (chi x)) = …
    simp only [mul_add, mul_left_comm _ (2:ℝ), sum_add_distrib, ← mul_sum, lc_r, ze, rr]; ring
  --> ⊢ (if w < na ∧ v < na then ∑ j ∈ range nb, Fi w j * FG v j else if w < na then -FG w (ns + (v - na)) else -FG v (ns + (w - na))) = (Cc (ph v)) (ph w)
  · simp only [fg, lc_r]; /-> ⊢ (if w < na ∧ v < na then (Cc (ph v)) (lc nb (Fi w) G) else if w < na then -(Cc (ph w)) (G (ns + (v - na))) else -(Cc (ph v)) (G (ns + (w - na)))) = (Cc (ph v)) (ph w) -/ by_cases a : w < na <;> by_cases b : v < na <;> simp [a, b, ph, fit, Cc_c (G _) (lc _ _ _)]
lemma cat (n : ℕ) (y t : ℕ → ℝ) : ∃ x : ℕ → ℝ, (∀ i < n, x i = y i) ∧ ∀ i, x (n+i) = t i := ⟨fun i => if i < n then y i else t (i-n), fun i h => by simp [h], by simp⟩
lemma young {k : ℝ} (h : 0 < k) (q r : O) : 0 ≤ k * Sv q q + 2 * Sv q r + Sv r r / k := by
  have := div_nonneg (Sv_p (k • q + r)) h.le
  --> this : 0 ≤ (Sv (k • q + r)) (k • q + r) / k
  refine this.trans_eq ?_; simp [Sv_c r q]; field_simp; /-> ⊢ k * (k * (Sv q) q + (Sv q) r) + (k * (Sv q) r + (Sv r) r) = k * (k * (Sv q) q + (Sv q) r * 2) + (Sv r) r -/ ring
lemma AA_q (x : ℕ → ℝ) : HQ nw x AA (qd na x Ayy - 2 * ∑ z ∈ range nZ, x (na+z) * Sv (G (ns+z) - pz z) (lc na x chi) + qd nZ (fun z => x (na+z)) La + ∑ j ∈ range nP, x (na+(nZ+j))^2 / co (oP+j)) := by
  rw [HQ, qd, nw, nt, sum_range_add, sum_range_add _ nZ, ← add_assoc]; congr 1
  --> ⊢ ∑ x_1 ∈ range na, ∑ j ∈ range (na + (nZ + nP)), x x_1 * AA x_1 j * x j + ∑ x_1 ∈ range nZ, ∑ j ∈ range (na + (nZ + nP)), x (na + x_1) * AA (na + x_1) j * x j = …
  · rw [sub_eq_add_neg, add_assoc]; congr 1
    --> ⊢ ∑ x_1 ∈ range na, ∑ j ∈ range (na + (nZ + nP)), x x_1 * AA x_1 j * x j = qd na x Ayy
    · sx i h; rw [sum_range_add]; simp +contextual [AA, h]; sx j k; /-> i : ℕ;  h : i < na;  j : ℕ;  k : j < na  ⊢ (if j < na then x i * Ayy i j * x j else 0) = x i * Ayy i j * x j -/ simp [k]
    --> ⊢ … = -(2 * …) + qd nZ (fun z => x (na + z)) La
    · rw [qd, mul_sum, ← sum_neg_distrib, ← sum_add_distrib]; sx z h
      --> z : ℕ;  h : z < nZ
      --> ⊢ ∑ j ∈ range (na + (nZ + nP)), x (na + z) * AA (na + z) j * x j = -(2 * (x (na + z) * …)) + ∑ j ∈ range nZ, x (na + z) * La z j * x (na + j)
      rw [sum_range_add, sum_range_add _ nZ]; congr 1
      --> ⊢ ∑ x_1 ∈ range na, x (na + z) * AA (na + z) x_1 * x x_1 = …
      · rw [← lc_r, mul_sum, mul_sum, ← sum_neg_distrib]; sx b k
        --> b : ℕ;  k : b < na
        --> ⊢ x (na + z) * AA (na + z) b * x b = -(2 * (x (na + z) * (x b * (Sv (G (ns + z) - pz z)) (chi b))))
        simp [AA, h, k, Aty, SG_eq, SS_eq, lc_l, pz]; /-> ⊢ x (na + z) * (2 * ((Sv (G (ns + z))) (chi b) - (Sv (lc M (Pz z) chi)) (chi b))) * x b = 2 * (x (na + z) * (x b * ((Sv (G (ns + z))) (chi b) - (Sv (lc M (Pz z) chi)) (chi b)))) -/ ring
      --> ⊢ ∑ x_1 ∈ range nZ, x (na + z) * AA (na + z) (na + x_1) * x (na + x_1) + ∑ x_1 ∈ range nP, x (na + z) * AA (na + z) (na + (nZ + x_1)) * x (na + (nZ + x_1)) = …
      · simp [AA, h]; sx j k; /-> j : ℕ;  k : j < nZ  ⊢ (if j < nZ then x (na + z) * La z j * x (na + j) else 0) = x (na + z) * La z j * x (na + j) -/ simp [k]
  --> ⊢ ∑ x_1 ∈ range nP, ∑ j ∈ range (na + (nZ + nP)), x (na + (nZ + x_1)) * AA (na + (nZ + x_1)) j * x j = …
  · sx j h; simp [AA, dl, ite_div, h]; /-> j : ℕ;  h : j < nP  ⊢ x (na + (nZ + j)) * (co (oP + j))⁻¹ * x (na + (nZ + j)) = x (na + (nZ + j)) ^ 2 / co (oP + j) -/ ring
set_option maxHeartbeats 1000000 in
lemma oneb (F : Facts) (f : O) (τ : ℕ → ℝ) : 2 * ∑ z ∈ range nZ, τ z * Sv (G (ns+z) - pz z) f - ∑ z ∈ range nZ, ∑ y ∈ range nZ, La z y * (τ z * τ y)
    ≤ hh f f + Sv (gs oJ nj) (f*f) + kap * Sv f f + ∑ q ∈ range M, Sv (RK q) f * Sv (chi q) f + ∑ k ∈ range nO, Sv (oc k) f * Sv (oc k) f
      - ∑ p ∈ range M, ∑ q ∈ range M, X1 p q * (Sv (chi p) f * Sv (chi q) f) := by
  obtain ⟨y, q, rfl, o⟩ := proj F f
  --> y : ℕ → ℝ;  q : O;  o : ∀ a < na, if a < nl then (Sv q) (chi a) = 0 else (Tv q) (chi a) = 0  ⊢ (long)
  obtain ⟨t, t1, t2⟩ := cat nZ τ fun j => co (oP+j) * Sv q (G (oP+j))
  --> t : ℕ → ℝ;  t1 : ∀ i < nZ, t i = τ i;  t2 : ∀ (i : ℕ), t (nZ + i) = co (oP + i) * (Sv q) (G (oP + i))
  --> ⊢ (long)
  obtain ⟨x, x1, x2⟩ := cat na y t
  --> x : ℕ → ℝ;  x1 : ∀ i < na, x i = y i;  x2 : ∀ (i : ℕ), x (na + i) = t i  ⊢ (long)
  rw [show lc na y chi = lc na x chi from sr fun i h => by rw [x1 i h]]
  obtain ⟨X, hX⟩ : ∃ X, lc na x chi = X := ⟨_, rfl⟩
  obtain ⟨s1, s2, -⟩ := fa0 F
  --> s1 : M ≤ nl;  s2 : nl ≤ na  ⊢ (long)
  obtain ⟨e0, e2, e5, -⟩ := fa1 F
  --> e0 : 0 < eta;  e2 : 0 < k2;  e5 : 0 < k5  ⊢ (long)
  have oM (p) (h : p < M) : Sv (chi p) q = 0 := by simpa [h.trans_le s1, Sv_c q] using o p (by omega)
  have oZ (z) : Sv (pz z) q = 0 := by rw [pz, ← lc_l]; /-> ⊢ ∑ i ∈ range M, Pz z i * (Sv (chi i)) q = 0 -/ exact sum_eq_zero fun p h => by simp [oM p (mem_range.1 h)]
  obtain ⟨m, hm⟩ : ∃ m : ℕ → ℝ, ∀ p, Sv (chi p) X = m p := ⟨_, fun _ => rfl⟩
  have cut (L : O →ₗ[ℝ] ℝ) (u : ℕ → O) (h : ∀ w, L (u w) = if w < na then L (u w) else 0) (K : O →ₗ[ℝ] ℝ) (k : ∀ w < na, L (u w) = K (chi w)) : L (lc nw x u) = K X := by
    rw [← hX, ← lc_r, ← lc_r, nw, sum_range_add, sum_eq_zero (s := range nt) fun i _ => by rw [h]; simp, add_zero]; sx w l; /-> w : ℕ;  l : w < na  ⊢ x w * L (u w) = x w * K (chi w) -/ rw [k w l]
  have z1 (w) : Tv q (ze w) = if w < na then 1/2 * Tv q (chi w) else 0 := by
    rw [ze, ← lc_r, sr (g := fun a => dl a w / 2 * Tv q (chi a)) fun a h => by have := o a h; unfold Lt; /-> a : ℕ;  h : a < na;  this : if a < nl then (Sv q) (chi a) = 0 else (Tv q) (chi a) = 0  ⊢ (if a < nl then dl a w / 2 else Lm w a) * (Tv q) (chi a) = dl a w / 2 * (Tv q) (chi a) -/ split_ifs at this ⊢ <;> simp [this]]
    --> ⊢ ∑ i ∈ range na, dl i w / 2 * (Tv q) (chi i) = if w < na then 1 / 2 * (Tv q) (chi w) else 0
    simp [dl, ite_div]
  have z2 (w) : Sv q (rr w) = if w < na then kap * Sv q (chi w) + ∑ k ∈ range nO, Sv q (oc k) * Sv (oc k) (chi w) + 1/2 * ∑ p ∈ range M, Sv q (pr p) * Sv (chi p) (chi w) else 0 := by
    rw [rr, ← lc_r]; split_ifs with l
    --> l : w < na  ⊢ ∑ i ∈ range na, Lr w i * (Sv q) (chi i) = …
    · rw [sr (g := fun a => (kap * dl a w + ∑ k ∈ range nO, OS k w * Oc k a + 1/2 * ∑ p ∈ range M, SS p w * RC p a) * Sv q (chi a)) fun a h => by have := o a h; unfold Lr; /-> a : ℕ;  h : a < na;  this : if a < nl then (Sv q) (chi a) = 0 else (Tv q) (chi a) = 0  ⊢ (if a < nl then Lm w a else if w < na then kap * dl a w + ∑ k ∈ range nO, OS k w * Oc k a + 1 / 2 * ∑ p ∈ range M, SS p w * RC p a else 0) * (Sv q) (chi a) = (kap * dl a w + ∑ k ∈ range nO, OS k w * Oc k a + 1 / 2 * ∑ p ∈ range M, SS p w * RC p a) * (Sv q) (chi a) -/ split_ifs at this ⊢ <;> simp [this]]
      --> ⊢ ∑ i ∈ range na, (kap * dl i w + ∑ k ∈ range nO, OS k w * Oc k i + 1 / 2 * ∑ p ∈ range M, SS p w * RC p i) * (Sv q) (chi i) = …
      simp only [add_mul, sum_add_distrib, ← OS_eq, ← SS_eq]
      --> ⊢ ∑ x ∈ range na, kap * dl x w * (Sv q) (chi x) + ∑ x ∈ range na, (∑ k ∈ range nO, OS k w * Oc k x) * (Sv q) (chi x) + ∑ x ∈ range na, (1 / 2 * ∑ p ∈ range M, SS p w * RC p x) * (Sv q) (chi x) = kap * (Sv q) (chi w) + ∑ x ∈ range nO, (Sv q) (oc x) * OS x w + 1 / 2 * ∑ x ∈ range M, (Sv q) (pr x) * SS x w
      simp only [oc, pr, ← lc_r, sum_mul, mul_sum]; congr 1; congr 1
      --> ⊢ ∑ x ∈ range na, kap * dl x w * (Sv q) (chi x) = kap * (Sv q) (chi w)
      · simp [dl, l]
      --> ⊢ ∑ x ∈ range na, ∑ i ∈ range nO, OS i w * Oc i x * (Sv q) (chi x) = ∑ x ∈ range nO, ∑ i ∈ range na, Oc x i * (Sv q) (chi i) * OS x w
      all_goals rw [sum_comm]; srg
    --> l : ¬w < na  ⊢ ∑ i ∈ range na, Lr w i * (Sv q) (chi i) = 0
    · exact sum_eq_zero fun a h => by have := o a (mem_range.1 h); unfold Lr; /-> a : ℕ;  h : a ∈ range na;  this : if a < nl then (Sv q) (chi a) = 0 else (Tv q) (chi a) = 0  ⊢ (if a < nl then Lm w a else if w < na then kap * dl a w + ∑ k ∈ range nO, OS k w * Oc k a + 1 / 2 * ∑ p ∈ range M, SS p w * RC p a else 0) * (Sv q) (chi a) = 0 -/ split_ifs at this ⊢ <;> simp [this]
  have Z1 := cut (Tv q) ze (fun w => by rw [z1]; split_ifs <;> rfl) ((1/2:ℝ) • Tv q) fun w h => by simp [z1, h]
  --> Z1 : (Tv q) (lc nw x ze) = ((1 / 2) • Tv q) X  ⊢ (long)
  have Z2 := cut (Sv q) rr (fun w => by rw [z2]; split_ifs <;> rfl) (kap • Sv q + ∑ k ∈ range nO, Sv q (oc k) • Sv (oc k) + (1/2:ℝ) • ∑ p ∈ range M, Sv q (pr p) • Sv (chi p)) fun w h => by simp [z2, h]
  --> Z2 : (Sv q) (lc nw x rr) = (kap • Sv q + ∑ k ∈ range nO, (Sv q) (oc k) • Sv (oc k) + (1 / 2) • ∑ p ∈ range M, (Sv q) (pr p) • Sv (chi p)) X
  --> ⊢ (long)
  simp only [LinearMap.add_apply, LinearMap.smul_apply, LinearMap.sum_apply, smul_eq_mul, hm, mul_comm _ (m _), lc_r] at Z1 Z2
  --> Z1 : (Tv q) (lc nw x ze) = 1 / 2 * (Tv q) X
  --> Z2 : (Sv q) (lc nw x rr) = kap * (Sv q) X + ∑ x ∈ range nO, (Sv q) (oc x) * (Sv (oc x)) X + 1 / 2 * (Sv q) (lc M m pr)
  --> ⊢ (long)
  have Z3 : Sv q (lc nw x ph) = Sv q (lc na x fit) + (-∑ z ∈ range nZ, τ z * Sv q (G (ns+z)) + -∑ j ∈ range nP, co (oP+j) * Sv q (G (oP+j))^2) := by
    rw [← lc_r, ← lc_r, nw, nt, sum_range_add, sum_range_add _ nZ, ← sum_neg_distrib, ← sum_neg_distrib]; congr 1
    --> ⊢ ∑ x_1 ∈ range na, x x_1 * (Sv q) (ph x_1) = ∑ i ∈ range na, x i * (Sv q) (fit i)
    · sx i h; /-> i : ℕ;  h : i < na  ⊢ x i * (Sv q) (ph i) = x i * (Sv q) (fit i) -/ simp [ph, h]
    --> ⊢ ∑ x_1 ∈ range nZ, x (na + x_1) * (Sv q) (ph (na + x_1)) + ∑ x_1 ∈ range nP, x (na + (nZ + x_1)) * (Sv q) (ph (na + (nZ + x_1))) = ∑ x ∈ range nZ, -(τ x * (Sv q) (G (ns + x))) + ∑ x ∈ range nP, -(co (oP + x) * (Sv q) (G (oP + x)) ^ 2)
    congr 1 <;> sx i h
    --> i : ℕ;  h : i < nZ  ⊢ x (na + i) * (Sv q) (ph (na + i)) = -(τ i * (Sv q) (G (ns + i)))
    · simp [ph, x2, t1 i h]
    --> i : ℕ;  h : i < nP
    --> ⊢ x (na + (nZ + i)) * (Sv q) (ph (na + (nZ + i))) = -(co (oP + i) * (Sv q) (G (oP + i)) ^ 2)
    · simp [ph, x2, t2, oP, add_assoc]; /-> ⊢ co (ns + (nZ + i)) * (Sv q) (G (ns + (nZ + i))) * (Sv q) (G (ns + (nZ + i))) = co (ns + (nZ + i)) * (Sv q) (G (ns + (nZ + i))) ^ 2 -/ ring
  have Y : HQ na x Ayy _ := ((((hq na x HB chi chi).sub (((hq na x Sv fit fit).sub ((hq na x (Sv ∘ₗ MV) chi fit).cm 2)).cm k2⁻¹)).add
    (HQ.sum M fun p => (hq2 na x (Sv (chi p)) (Sv (RK p)) chi).sub (HQ.sum M fun r => (hq2 na x (Sv (chi p)) (Sv (chi r)) chi).cm (YM p r)))).add (HQ.sum nO fun k => hq2 na x (Sv (oc k)) (Sv (oc k)) chi)).of fun a _ b _ => by
      --> a : ℕ;  x✝¹ : a < na;  b : ℕ;  x✝ : b < na
      --> ⊢ Ayy a b = (HB (chi a)) (chi b) - k2⁻¹ * ((Sv (fit a)) (fit b) - 2 * ((Sv ∘ₗ MV) (chi a)) (fit b)) + ∑ k ∈ range M, ((Sv (chi k)) (chi a) * (Sv (RK k)) (chi b) - ∑ k_1 ∈ range M, YM k k_1 * ((Sv (chi k)) (chi a) * (Sv (chi k_1)) (chi b))) + ∑ k ∈ range nO, (Sv (oc k)) (chi a) * (Sv (oc k)) (chi b)
      simp only [Ayy, H0_eq, LF_eq, lc_r, OS_eq]; congr 2
      --> ⊢ (HB (chi a)) (chi b) - (Sv (fit a - 2 • MV (chi a))) (lc nb (Fi b) G) / k2 = …
      · simp [fit]; /-> ⊢ ((Sv (lc nb (Fi a) G)) (lc nb (Fi b) G) - 2 * (Sv (MV (chi a))) (lc nb (Fi b) G)) / k2 = k2⁻¹ * ((Sv (lc nb (Fi a) G)) (lc nb (Fi b) G) - 2 * (Sv (MV (chi a))) (lc nb (Fi b) G)) -/ ring
      --> ⊢ ∑ p ∈ range M, SS p a * YS b p = …
      · sx p hp; simp only [YS, SS_eq, RC_eq F, mul_sub, mul_sum]; congr 1; /-> p : ℕ;  hp : p < M  ⊢ ∑ i ∈ range M, (Sv (chi p)) (chi a) * (YM p i * (Sv (chi i)) (chi b)) = ∑ k ∈ range M, YM p k * ((Sv (chi p)) (chi a) * (Sv (chi k)) (chi b)) -/ srg
  --> Y : HQ na x Ayy ((HB (lc na x chi)) (lc na x chi) - k2⁻¹ * ((Sv (lc na x fit)) (lc na x fit) - 2 * ((Sv ∘ₗ MV) (lc na x chi)) (lc na x fit)) + ∑ k ∈ range M, ((Sv (chi k)) (lc na x chi) * (Sv (RK k)) (lc na x chi) - ∑ k_1 ∈ range M, YM k k_1 * ((Sv (chi k)) (lc na x chi) * (Sv (chi k_1)) (lc na x chi))) + ∑ k ∈ range nO, (Sv (oc k)) (lc na x chi) * (Sv (oc k)) (lc na x chi))
  --> ⊢ (long)
  have N : HQ nw x NF _ := (((((((hq nw x Sv ph ze).cm 2).add (hq nw x Tv ze ze)).add ((hq nw x Sv rr ze).cm 2)).add ((hq nw x Cc ph rr).cm 2)).add (hq nw x Cc rr rr)).add (hq nw x Cc ph ph)).of fun v _ w _ => NF_eq v w
  --> N : HQ nw x NF (2 * (Sv (lc nw x ph)) (lc nw x ze) + (Tv (lc nw x ze)) (lc nw x ze) + 2 * (Sv (lc nw x rr)) (lc nw x ze) + 2 * (Cc (lc nw x ph)) (lc nw x rr) + (Cc (lc nw x rr)) (lc nw x rr) + (Cc (lc nw x ph)) (lc nw x ph))
  --> ⊢ (long)
  have K := ((AA_q x).sub (N.cm (1/eta))).pos (fa15 F)
  --> K : 0 ≤ qd na x Ayy - 2 * ∑ z ∈ range nZ, x (na + z) * (Sv (G (ns + z) - pz z)) (lc na x chi) + qd nZ (fun z => x (na + z)) La + ∑ j ∈ range nP, x (na + (nZ + j)) ^ 2 / co (oP + j) - 1 / eta * (2 * (Sv (lc nw x ph)) (lc nw x ze) + (Tv (lc nw x ze)) (lc nw x ze) + 2 * (Sv (lc nw x rr)) (lc nw x ze) + 2 * (Cc (lc nw x ph)) (lc nw x rr) + (Cc (lc nw x rr)) (lc nw x rr) + (Cc (lc nw x ph)) (lc nw x ph))
  --> ⊢ (long)
  have Y2 : HQ M m YM _ := (HQ.add (F := X1) rfl ((((hq M m Sv RK RK).add (hq M m Sv pr pr)).sub ((hq M m Sv RK pr).cm 2)).cm (1/(4*k5)))).of fun p _ q _ => YM_eq F p q
  --> Y2 : HQ M m YM (qd M m X1 + 1 / (4 * k5) * ((Sv (lc M m RK)) (lc M m RK) + (Sv (lc M m pr)) (lc M m pr) - 2 * (Sv (lc M m RK)) (lc M m pr)))
  --> ⊢ (long)
  unfold HQ at Y Y2
  --> Y : qd na x Ayy = … + …;  Y2 : qd M m YM = qd M m X1 + …  ⊢ (long)
  have C := mul_le_mul_of_nonneg_left (cmet (eta • q + lc nw x ze) (r := lc nw x ph + lc nw x rr) (Sp.add_mem (Sp_lc fun w => by unfold ph; split_ifs; exacts [Sp_lc Sp_G, Sp.neg_mem (Sp_G _)]) (Sp_lc fun _ => Sp_lc fun _ => Sp_lc Sp_G))) (one_div_pos.2 e0).le
  --> C : 1 / eta * (-2 * (Sv (eta • q + lc nw x ze)) (lc nw x ph + lc nw x rr)) ≤ 1 / eta * ((Tv (eta • q + lc nw x ze)) (eta • q + lc nw x ze) + (Cc (lc nw x ph + lc nw x rr)) (lc nw x ph + lc nw x rr))
  --> ⊢ (long)
  have U1 := young e2 q (MV X - lc na x fit)
  --> U1 : 0 ≤ k2 * (Sv q) q + 2 * (Sv q) (MV X - lc na x fit) + (Sv (MV X - lc na x fit)) (MV X - lc na x fit) / k2
  --> ⊢ (long)
  have U2 := young e5 q ((1/2:ℝ) • (lc M m RK - lc M m pr))
  --> U2 : 0 ≤ k5 * (Sv q) q + 2 * (Sv q) ((1 / 2) • (lc M m RK - lc M m pr)) + (Sv ((1 / 2) • (lc M m RK - lc M m pr))) ((1 / 2) • (lc M m RK - lc M m pr)) / k5
  --> ⊢ (long)
  have P := pot F X q
  --> P : (Sv (X * X)) (gs oJ nj) - Vl (X * X) + 2 * (Sv (X * q)) (gs oJ nv) - (Sv (X * X)) (gs oB nB) - (∑ A ∈ range 7, B0 A) * (Sv X) X - (k4 + ∑ A ∈ range 7, k3 A) * (Sv q) q - (theta + 4 * ∑ A ∈ range 7, eps A) * (Tv q) q - ∑ j ∈ range nP, co (oP + j) * (Sv q) (G (oP + j)) ^ 2 ≤ (Sv ((X + q) * (X + q))) (gs oJ nj) - Vl ((X + q) * (X + q))
  --> ⊢ (long)
  have b1 := mul_le_mul_of_nonneg_right (fa2 F) (Tv_p q)
  --> b1 : (eta + theta + 4 * ∑ A ∈ range 7, eps A) * (Tv q) q ≤ 1 / 2 * (Tv q) q  ⊢ (long)
  have b2 := mul_le_mul_of_nonneg_right (fa3 F) (Sv_p q)
  --> b2 : (k2 + k4 + k5 + ∑ A ∈ range 7, k3 A) * (Sv q) q ≤ kap * (Sv q) q  ⊢ (long)
  have r1 : ∑ z ∈ range nZ, τ z * Sv (G (ns+z) - pz z) (X+q) = ∑ z ∈ range nZ, x (na+z) * Sv (G (ns+z) - pz z) X + ∑ z ∈ range nZ, τ z * Sv q (G (ns+z)) := by
    rw [← sum_add_distrib]; sx z h; simp [x2, t1 z h, oZ, Sv_c q]; /-> z : ℕ;  h : z < nZ  ⊢ τ z * ((Sv (G (ns + z))) X + (Sv (G (ns + z))) q - (Sv (pz z)) X) = τ z * ((Sv (G (ns + z))) X - (Sv (pz z)) X) + τ z * (Sv (G (ns + z))) q -/ ring
  have r2 : ∑ z ∈ range nZ, ∑ y ∈ range nZ, La z y * (τ z * τ y) = qd nZ (fun z => x (na+z)) La := by sx z h; sx y k; simp only [x2, t1 z h, t1 y k]; /-> x1 : ∀ i < na, x i = y✝ i;  z : ℕ;  h : z < nZ;  y : ℕ;  k : y < nZ  ⊢ La z y * (τ z * τ y) = τ z * La z y * τ y -/ ring
  have r3 : ∑ p ∈ range M, Sv (RK p) (X+q) * Sv (chi p) (X+q) = Sv (lc M m RK) (X+q) := by rw [← lc_l]; sx p h; /-> p : ℕ;  h : p < M  ⊢ (Sv (RK p)) (X + q) * (Sv (chi p)) (X + q) = m p * (Sv (RK p)) (X + q) -/ simp [oM p h, hm, mul_comm]
  have r4 : ∑ p ∈ range M, ∑ r ∈ range M, X1 p r * (Sv (chi p) (X+q) * Sv (chi r) (X+q)) = qd M m X1 := by sx p h; sx r k; simp only [map_add, oM p h, oM r k, hm]; /-> p : ℕ;  h : p < M;  r : ℕ;  k : r < M  ⊢ X1 p r * ((m p + 0) * (m r + 0)) = m p * X1 p r * m r -/ ring
  have r5 : ∑ k ∈ range nO, Sv (oc k) X * Sv (oc k) X + 2 * ∑ k ∈ range nO, Sv q (oc k) * Sv (oc k) X ≤ ∑ k ∈ range nO, Sv (oc k) (X+q) * Sv (oc k) (X+q) := by
    rw [mul_sum, ← sum_add_distrib]; /-> ⊢ ∑ x ∈ range nO, ((Sv (oc x)) X * (Sv (oc x)) X + 2 * ((Sv q) (oc x) * (Sv (oc x)) X)) ≤ … -/ exact sum_le_sum fun k _ => by rw [map_add, Sv_c q]; /-> k : ℕ;  x✝ : k ∈ range nO  ⊢ (Sv (oc k)) X * (Sv (oc k)) X + 2 * ((Sv (oc k)) q * (Sv (oc k)) X) ≤ ((Sv (oc k)) X + (Sv (oc k)) q) * ((Sv (oc k)) X + (Sv (oc k)) q) -/ linarith only [sq_nonneg (Sv (oc k) q)]
  have r6 : ∑ j ∈ range nP, x (na+(nZ+j))^2 / co (oP+j) = ∑ j ∈ range nP, co (oP+j) * Sv q (G (oP+j))^2 := by sx j h; have := fa6 F j h; rw [x2, t2]; /-> j : ℕ;  h : j < nP;  this : 0 < co (oP + j)  ⊢ (co (oP + j) * (Sv q) (G (oP + j))) ^ 2 / co (oP + j) = co (oP + j) * (Sv q) (G (oP + j)) ^ 2 -/ field_simp
  have r7 : ∑ p ∈ range M, ∑ r ∈ range M, YM p r * (m p * m r) = qd M m YM := by unfold qd; /-> ⊢ ∑ p ∈ range M, ∑ r ∈ range M, YM p r * (m p * m r) = ∑ i ∈ range M, ∑ j ∈ range M, m i * YM i j * m j -/ srg
  have r8 : Sv (X*X) (Vt*Vt) = Sv (MV X) (MV X) := by change It (_ * _ * (Vt*Vt)) = It (Vt * _ * (Vt * _)); /-> ⊢ It (X * X * (Vt * Vt)) = It (Vt * X * (Vt * X)) -/ ac_rfl
  have r9 : Sv (X*q) (gs oJ nv) = Sv q (MV X) := by change It (_ * _ * Vt) = It (_ * (Vt * _)); /-> ⊢ It (X * q * Vt) = It (q * (Vt * X)) -/ ac_rfl
  rw [Y, hX, r6] at K; simp only [hm, sum_sub_distrib, lc_l Sv M, LinearMap.comp_apply] at K
  --> K : 0 ≤ (HB X) X - k2⁻¹ * ((Sv (lc na x fit)) (lc na x fit) - 2 * (Sv (MV X)) (lc na x fit)) + ((Sv (lc M m RK)) X - ∑ x ∈ range M, ∑ x_1 ∈ range M, YM x x_1 * (m x * m x_1)) + ∑ k ∈ range nO, (Sv (oc k)) X * (Sv (oc k)) X - 2 * ∑ z ∈ range nZ, x (na + z) * (Sv (G (ns + z) - pz z)) X + qd nZ (fun z => x (na + z)) La + ∑ j ∈ range nP, co (oP + j) * (Sv q) (G (oP + j)) ^ 2 - …
  --> ⊢ (long)
  rw [r7, Y2, HB_eq, r8, hh_eq] at K; rw [r9] at P
  --> P : … + 2 * (Sv q) (MV X) - (Sv (X * X)) (gs oB nB) - (∑ A ∈ range 7, B0 A) * (Sv X) X - … - … - … ≤ …
  --> K : 0 ≤ 1 / 2 * (Tv X) X - Vl (X * X) + (Sv (X * X)) (gs oJ nj) - (Sv (X * X)) (gs oB nB) + (kap - ∑ A ∈ range 7, B0 A) * (Sv X) X - (Sv (MV X)) (MV X) / k2 - … + ((Sv (lc M m RK)) X - (qd M m X1 + 1 / (4 * k5) * ((Sv (lc M m RK)) (lc M m RK) + (Sv (lc M m pr)) (lc M m pr) - 2 * (Sv (lc M m RK)) (lc M m pr)))) + … - … + qd nZ (fun z => x (na + z)) La + … - …
  --> ⊢ (long)
  rw [hX, r1, r2, r3, r4, hh_eq, Sv_c (gs _ _)]
  --> ⊢ 2 * (∑ z ∈ range nZ, x (na + z) * (Sv (G (ns + z) - pz z)) X + ∑ z ∈ range nZ, τ z * (Sv q) (G (ns + z))) - qd nZ (fun z => x (na + z)) La ≤ 1 / 2 * (Tv (X + q)) (X + q) - Vl ((X + q) * (X + q)) + (Sv ((X + q) * (X + q))) (gs oJ nj) + kap * (Sv (X + q)) (X + q) + (Sv (lc M m RK)) (X + q) + ∑ k ∈ range nO, (Sv (oc k)) (X + q) * (Sv (oc k)) (X + q) - qd M m X1
  generalize (∑ k ∈ range nO, Sv (oc k) (X+q) * Sv (oc k) (X+q)) = W at r5 ⊢
  --> W : ℝ
  --> r5 : ∑ k ∈ range nO, (Sv (oc k)) X * (Sv (oc k)) X + 2 * ∑ k ∈ range nO, (Sv q) (oc k) * (Sv (oc k)) X ≤ W
  --> ⊢ … ≤ … + W - qd M m X1
  generalize (∑ z ∈ range nZ, x (na+z) * Sv (G (ns+z) - pz z) X) = W2 at K ⊢
  --> W2 : ℝ;  K : 0 ≤ … - 2 * W2 + qd nZ (fun z => x (na + z)) La + … - …
  --> ⊢ 2 * (W2 + …) - qd nZ (fun z => x (na + z)) La ≤ …
  clear r1 r2 r3 r4 r6 r7 r8 r9 Y Y2 N cut z1 z2
  generalize lc nw x ze = z, lc nw x ph = p, lc nw x rr = r, lc na x fit = ft, lc M m RK = R, lc M m pr = R' at *
  --> z p r ft R R' : O;  Z1 : (Tv q) z = 1 / 2 * (Tv q) X
  --> Z2 : (Sv q) r = kap * (Sv q) X + ∑ x ∈ range nO, (Sv q) (oc x) * (Sv (oc x)) X + 1 / 2 * (Sv q) R'
  --> Z3 : (Sv q) p = (Sv q) ft + …
  --> C : 1 / eta * (-2 * (Sv (eta • q + z)) (p + r)) ≤ 1 / eta * ((Tv (eta • q + z)) (eta • q + z) + (Cc (p + r)) (p + r))
  --> U1 : 0 ≤ k2 * (Sv q) q + 2 * (Sv q) (MV X - ft) + (Sv (MV X - ft)) (MV X - ft) / k2
  --> U2 : 0 ≤ k5 * (Sv q) q + 2 * (Sv q) ((1 / 2) • (R - R')) + (Sv ((1 / 2) • (R - R'))) ((1 / 2) • (R - R')) / k5
  --> K : 0 ≤ … - k2⁻¹ * ((Sv ft) ft - 2 * (Sv (MV X)) ft) + ((Sv R) X - (qd M m X1 + 1 / (4 * k5) * ((Sv R) R + (Sv R') R' - 2 * (Sv R) R'))) + … - 2 * W2 + qd nZ (fun z => x (na + z)) La + … - 1 / eta * (2 * (Sv p) z + (Tv z) z + 2 * (Sv r) z + 2 * (Cc p) r + (Cc r) r + (Cc p) p)
  --> ⊢ … ≤ … + (Sv R) (X + q) + W - qd M m X1
  simp only [map_add, map_sub, map_smul, LinearMap.add_apply, LinearMap.sub_apply, LinearMap.smul_apply, smul_eq_mul,
    Tv_c z q, Tv_c X q, Sv_c z p, Sv_c z r, Cc_c r p, Sv_c ft (MV X), Sv_c R' R, Sv_c X q, Sv_c R q] at C U1 U2 ⊢
  --> C : 1 / eta * (-2 * (eta * (Sv q) p + (Sv p) z + (eta * (Sv q) r + (Sv r) z))) ≤ 1 / eta * (eta * (eta * (Tv q) q + (Tv q) z) + (eta * (Tv q) z + (Tv z) z) + ((Cc p) p + (Cc p) r + ((Cc p) r + (Cc r) r)))
  --> U1 : 0 ≤ k2 * (Sv q) q + 2 * ((Sv q) (MV X) - (Sv q) ft) + ((Sv (MV X)) (MV X) - (Sv (MV X)) ft - ((Sv (MV X)) ft - (Sv ft) ft)) / k2
  --> U2 : 0 ≤ k5 * (Sv q) q + 2 * (1 / 2 * ((Sv q) R - (Sv q) R')) + 1 / 2 * (1 / 2 * ((Sv R) R - (Sv R) R') - 1 / 2 * ((Sv R) R' - (Sv R') R')) / k5
  --> ⊢ … ≤ 1 / 2 * ((Tv X) X + (Tv q) X + ((Tv q) X + (Tv q) q)) - Vl ((X + q) * (X + q)) + (Sv ((X + q) * (X + q))) (gs oJ nj) + kap * ((Sv X) X + (Sv q) X + ((Sv q) X + (Sv q) q)) + ((Sv R) X + (Sv q) R) + W - qd M m X1
  have C' : -(1/eta) * (2*Sv p z + Tv z z + 2*Sv r z + 2*Cc p r + Cc r r + Cc p p) ≤ eta * Tv q q + 2*Tv q z + 2*Sv q p + 2*Sv q r := by
    linear_combination C + (eta * Tv q q + 2*Tv q z + 2*Sv q p + 2*Sv q r) * mul_inv_cancel₀ e0.ne'
  linear_combination K + C' + U1 + U2 + P + b1 + b2 + r5 + 2*Z1 + 2*Z2 + 2*Z3
end Numerics
end
noncomputable section
open MeasureTheory Finset Real
namespace Numerics
variable {n : ℕ}
lemma dm {p q} (h : q < M) : (p*M+q)/M = p ∧ (p*M+q)%M = q :=
  (Nat.div_mod_unique (by omega)).2 ⟨by ring, h⟩
lemma lt_NN {p q} (h : p < M) (k : q < M) : p*M+q < NN := by unfold NN; /-> ⊢ p * M + q < M * M -/ nlinarith
lemma of_NN {a} (h : a < NN) : a/M < M ∧ a%M < M := ⟨Nat.div_lt_of_lt_mul h, Nat.mod_lt _ (Nat.pos_of_lt_mul_left h)⟩
lemma T3_eq (F : Facts) {p q r s} (hp : p < M) (hq : q < M) (hr : r < M) (hs : s < M) :
    ∑ i ∈ range nq, U p i * T3 (max r s) (min r s) i q = Pv (chi p * chi q) (chi r * chi s) := by
  have tp {a b} (h : a < nq) (k : b < nq) : G (ia (tr a b)) * G (ib (tr a b)) = G a * G b := by
    rw [(fa16 F a h b k).1, (fa16 F a h b k).2]; /-> ⊢ G (max a b) * G (min a b) = G a * G b -/ rcases le_total a b with l | l <;> simp [l, mul_comm]
  have two (L : O →ₗ[ℝ] ℝ) {p q} (h : p < M) (k : q < M) : ∑ a ∈ range nq, U p a * ∑ b ∈ range nq, U q b * L (G (ia (tr a b)) * G (ib (tr a b))) = L (chi p * chi q) := by
    rw [← chi_q F h, ← chi_q F k]; refine Eq.trans ?_ (lc_2 ((LinearMap.mul ℝ O).compr₂ L) _ _ _ _ _ _).symm
    --> ⊢ … = ∑ i ∈ range nq, ∑ j ∈ range nq, U p i * U q j * (((LinearMap.mul ℝ O).compr₂ L) (G i)) (G j)
    sx a u; rw [mul_sum]; sx b v; /-> a : ℕ;  u : a < nq;  b : ℕ;  v : b < nq  ⊢ U p a * (U q b * …) = U p a * U q b * (((LinearMap.mul ℝ O).compr₂ L) (G a)) (G b) -/ simp [tp u v, mul_assoc]
  have a (t u) : T0 (max t u) (min t u) = Pv (G (ia t) * G (ib t)) (G (ia u) * G (ib u)) := by
    rw [T0, if_pos min_le_max, P4_eq]; /-> ⊢ (Pv (G (ia (max t u)) * G (ib (max t u)))) (G (ia (min t u)) * G (ib (min t u))) = … -/ exact symtab (f := fun t u => Pv (G (ia t) * G (ib t)) (G (ia u) * G (ib u))) (Pv_c _ _)
  simp only [T3, T2, T1, min_le_max, if_true, a, two _ (max_lt hr hs) (min_lt_of_left_lt hr)]
  --> ⊢ ∑ x ∈ range nq, U p x * ∑ x_1 ∈ range nq, U q x_1 * (Pv (G (ia (tr x x_1)) * G (ib (tr x x_1)))) (chi (max r s) * chi (min r s)) = …
  refine (two (Pv.flip _) hp hq).trans ?_
  --> ⊢ ((LinearMap.flip Pv) (chi (max r s) * chi (min r s))) (chi p * chi q) = (Pv (chi p * chi q)) (chi r * chi s)
  rcases le_total r s with l | l <;> simp [l, mul_comm]
def pl (a : ℕ) := if a < NN then 1 else nZ
def pu (a z : ℕ) : O := if a < NN then chi (a/M) else te (a-NN) z • G (ns+z)
def pv (a z : ℕ) : O := if a < NN then chi (a%M) else G (ns+z)
lemma ZF_eq (F : Facts) (e) {p q} (h : p < M) (k : q < M) : ZF e p q = ∑ z ∈ range nZ, te e z * Pv (G (ns+z) * chi p) (G (ns+z) * chi q) := by
  have (z : ℕ) := lc_2 (Pv.compl₁₂ (LinearMap.mulLeft ℝ (G (ns+z))) (LinearMap.mulLeft ℝ (G (ns+z)))) nq nq (U p) (U q) G G
  --> this : ∀ (z : ℕ), ((LinearMap.compl₁₂ Pv (LinearMap.mulLeft ℝ (G (ns + z))) (LinearMap.mulLeft ℝ (G (ns + z)))) (lc nq (U p) G)) (lc nq (U q) G) = ∑ i ∈ range nq, ∑ j ∈ range nq, U p i * U q j * ((LinearMap.compl₁₂ Pv (LinearMap.mulLeft ℝ (G (ns + z))) (LinearMap.mulLeft ℝ (G (ns + z)))) (G i)) (G j)
  simp only [chi_q F h, chi_q F k, LinearMap.compl₁₂_apply, LinearMap.mulLeft_apply] at this
  --> this : ∀ (z : ℕ), (Pv (G (ns + z) * chi p)) (G (ns + z) * chi q) = ∑ i ∈ range nq, ∑ j ∈ range nq, U p i * U q j * (Pv (G (ns + z) * G i)) (G (ns + z) * G j)
  simp only [this, ZF, ZE, mul_sum, P4_eq, te]; rw [sc3]; sx z l; /-> z : ℕ;  l : z < nZ  ⊢ ∑ i ∈ range nq, ∑ j ∈ range nq, U p i * (U q j * if eg z = e then tz z * (Pv (G (ns + z) * G i)) (G (ns + z) * G j) else 0) = ∑ x ∈ range nq, ∑ i ∈ range nq, (if eg z = e then tz z else 0) * (U p x * U q i * (Pv (G (ns + z) * G x)) (G (ns + z) * G i)) -/ split_ifs <;> srg
lemma PM_eq (F : Facts) (a b) : PM a b = ∑ z ∈ range (pl a), ∑ y ∈ range (pl b), Pv (pu a z * pu b y) (pv a z * pv b y) := by
  by_cases h : a < NN <;> by_cases k : b < NN <;> simp only [PM, pl, pu, pv, h, k, if_true, if_false, sum_range_one, mul_smul_comm, smul_mul_assoc, map_smul, LinearMap.smul_apply, smul_eq_mul]
  --> h : a < NN;  k : b < NN
  --> ⊢ ∑ i ∈ range nq, U (a / M) i * T3 (max (a % M) (b % M)) (min (a % M) (b % M)) i (b / M) = (Pv (chi (a / M) * chi (b / M))) (chi (a % M) * chi (b % M))
  · exact T3_eq F (of_NN h).1 (of_NN k).1 (of_NN h).2 (of_NN k).2
  --> h : a < NN;  k : ¬b < NN
  --> ⊢ ZF (b - NN) (a / M) (a % M) = ∑ x ∈ range nZ, te (b - NN) x * (Pv (chi (a / M) * G (ns + x))) (chi (a % M) * G (ns + x))
  · simp only [ZF_eq F _ (of_NN h).1 (of_NN h).2, mul_comm (chi _)]
  --> h : ¬a < NN;  k : b < NN
  --> ⊢ ZF (a - NN) (b / M) (b % M) = ∑ x ∈ range nZ, te (a - NN) x * (Pv (G (ns + x) * chi (b / M))) (G (ns + x) * chi (b % M))
  · exact ZF_eq F _ (of_NN k).1 (of_NN k).2
  --> h : ¬a < NN;  k : ¬b < NN
  --> ⊢ ∑ z ∈ range nZ, te (a - NN) z * ∑ y ∈ range nZ, te (b - NN) y * P4 (ns + z) (ns + y) (ns + z) (ns + y) = ∑ x ∈ range nZ, ∑ x_1 ∈ range nZ, te (b - NN) x_1 * (te (a - NN) x * (Pv (G (ns + x) * G (ns + x_1))) (G (ns + x) * G (ns + x_1)))
  · simp only [P4_eq, mul_sum]; /-> ⊢ ∑ x ∈ range nZ, ∑ i ∈ range nZ, te (a - NN) x * (te (b - NN) i * (Pv (G (ns + x) * G (ns + i))) (G (ns + x) * G (ns + i))) = … -/ srg
def rv (u : ℕ → V n) (a : ℕ) : V n := rot a 1 0 • u a + rot a 0 1 • u (sw a)
lemma rot_eq (a x y) : rot a x y = rot a 1 0 * x + rot a 0 1 * y := by unfold rot; /-> ⊢ (if sw a = a then x else if a < sw a then hs * (y + x) else hs * (y - x)) = (if sw a = a then 1 else if a < sw a then hs * (0 + 1) else hs * (0 - 1)) * x + (if sw a = a then 0 else if a < sw a then hs * (1 + 0) else hs * (1 - 0)) * y -/ split_ifs <;> ring
lemma rot_sum (F : Facts) (f : ℕ → ℕ → ℝ) : ∑ a ∈ range ND, rot a (f a a) (f (sw a) a) = ∑ a ∈ range ND, rot a (f a a) (f a (sw a)) := by
  simp only [rot_eq _ (f _ _), sum_add_distrib]; congr 1
  --> ⊢ ∑ x ∈ range ND, rot x 0 1 * f (sw x) x = ∑ x ∈ range ND, rot x 0 1 * f x (sw x)
  have h (a) (m : a ∈ range ND) := (fa17 F).1 a (mem_range.1 m)
  --> h : ∀ a ∈ range ND, sw a < ND ∧ sw (sw a) = a
  refine sum_nbij' sw sw (fun a m => mem_range.2 (h a m).1) (fun a m => mem_range.2 (h a m).1) (fun a m => (h a m).2) (fun a m => (h a m).2) fun a m => ?_
  --> a : ℕ;  m : a ∈ range ND  ⊢ rot a 0 1 * f (sw a) a = rot (sw a) 0 1 * f (sw a) (sw (sw a))
  simp only [rot, (h a m).2]; /-> ⊢ (if sw a = a then 0 else if a < sw a then hs * (1 + 0) else hs * (1 - 0)) * f (sw a) a = (if a = sw a then 0 else if sw a < a then hs * (1 + 0) else hs * (1 - 0)) * f (sw a) a -/ split_ifs <;> first | omega | ring
lemma rot_lc (F : Facts) (L : V n →ₗ[ℝ] ℝ) (c : ℕ → ℝ) (u) : ∑ a ∈ range ND, rot a (c a) (c (sw a)) * L (u a) = ∑ a ∈ range ND, c a * L (rv u a) := by
  refine Eq.trans ?_ ((rot_sum F fun a b => c a * L (u b)).trans ?_) <;> sx a h
  --> a : ℕ;  h : a < ND  ⊢ rot a (c a) (c (sw a)) * L (u a) = rot a (c a * L (u a)) (c (sw a) * L (u a))
  · unfold rot; /-> ⊢ (if sw a = a then c a else if a < sw a then hs * (c (sw a) + c a) else hs * (c (sw a) - c a)) * L (u a) = if sw a = a then c a * L (u a) else if a < sw a then hs * (c (sw a) * L (u a) + c a * L (u a)) else hs * (c (sw a) * L (u a) - c a * L (u a)) -/ split_ifs <;> ring
  --> a : ℕ;  h : a < ND  ⊢ rot a (c a * L (u a)) (c a * L (u (sw a))) = c a * L (rv u a)
  · rw [rot_eq]; simp [rv]; /-> ⊢ rot a 1 0 * (c a * L (u a)) + rot a 0 1 * (c a * L (u (sw a))) = c a * (rot a 1 0 * L (u a) + rot a 0 1 * L (u (sw a))) -/ ring
lemma rot_QF (F : Facts) (X : ℕ → ℕ → ℝ) (u : ℕ → V n) : QF ip ND (fun a b => rot a (rot b (X a b) (X a (sw b))) (rot b (X (sw a) b) (X (sw a) (sw b)))) u = QF ip ND X (rv u) := by
  unfold QF; rw [sum_comm]
  --> ⊢ ∑ y ∈ range ND, ∑ x ∈ range ND, … x y * (ip (u x)) (u y) = ∑ i ∈ range ND, ∑ j ∈ range ND, X i j * (ip (rv u i)) (rv u j)
  refine (sr fun b _ => rot_lc F (ip.flip (u b)) (fun a => rot b (X a b) (X a (sw b))) u).trans ?_
  --> ⊢ ∑ i ∈ range ND, ∑ a ∈ range ND, rot i (X a i) (X a (sw i)) * ((LinearMap.flip ip) (u i)) (rv u a) = …
  rw [sum_comm]; /-> ⊢ ∑ y ∈ range ND, ∑ x ∈ range ND, rot x (X y x) (X y (sw x)) * ((LinearMap.flip ip) (u x)) (rv u y) = … -/ exact sr fun a _ => rot_lc F (ip (rv u a)) (X a) u
lemma rv_rv (F : Facts) (u : ℕ → V n) {a} (h : a < ND) : rv (rv u) a = u a := by
  have s : hs * hs = 1/2 := mul_self_sqrt (by norm_num)
  simp only [rv, rot, ((fa17 F).1 a h).2]; split_ifs <;> first | omega | (match_scalars <;> linarith)
lemma QF_sub (m) (X Y : ℕ → ℕ → ℝ) (u : ℕ → V n) : QF ip m (fun a b => X a b - Y a b) u = QF ip m X u - QF ip m Y u := by simp [QF, sub_mul]
lemma QF_cg {m X} {u v : ℕ → V n} (h : ∀ i < m, u i = v i) : QF ip m X u = QF ip m X v := sr fun i k => sr fun j l => by rw [h i k, h j l]
lemma blk_sum (F : Facts) (a) (f : ℕ → ℝ) : ∑ k ∈ range (bn (blk a)), f (bl (blk a) k) = ∑ j ∈ range ND, if blk a = blk j then f j else 0 := by
  have u := (fa17 F).2.1; have v := (fa17 F).2.2 (blk a) (Nat.mod_lt _ (by norm_num))
  --> u : ∀ a < ND, bi a < bn (blk a) ∧ bl (blk a) (bi a) = a
  --> v : ∀ k < bn (blk a), bl (blk a) k < ND ∧ blk (bl (blk a) k) = blk a ∧ bi (bl (blk a) k) = k
  rw [← sum_filter]
  --> ⊢ ∑ k ∈ range (bn (blk a)), f (bl (blk a) k) = ∑ a ∈ range ND with blk a = blk a, f a
  refine sum_nbij' (bl (blk a)) bi ?_ ?_ ?_ ?_ (fun _ _ => rfl) <;> simp only [mem_filter, mem_range]
  --> ⊢ ∀ a_1 < bn (blk a), bl (blk a) a_1 < ND ∧ blk a = blk (bl (blk a) a_1)
  · exact fun k h => ⟨(v k h).1, (v k h).2.1.symm⟩
  --> ⊢ ∀ (a_1 : ℕ), a_1 < ND ∧ blk a = blk a_1 → bi a_1 < bn (blk a)
  · intro j h; rw [h.2]; /-> j : ℕ;  h : j < ND ∧ blk a = blk j  ⊢ bi j < bn (blk j) -/ exact (u j h.1).1
  --> ⊢ ∀ a_1 < bn (blk a), bi (bl (blk a) a_1) = a_1
  · exact fun k h => (v k h).2.2
  --> ⊢ ∀ (a_1 : ℕ), a_1 < ND ∧ blk a = blk a_1 → bl (blk a) (bi a_1) = a_1
  · intro j h; rw [h.2]; /-> j : ℕ;  h : j < ND ∧ blk a = blk j  ⊢ bl (blk j) (bi j) = j -/ exact (u j h.1).2
lemma PY_eq (F : Facts) (a b) : PY (max a b) (min a b) = ∑ i ∈ range ND, PB a i * ∑ j ∈ range ND, XB i j * PB b j := by
  have s (i j) : XB i j = XB j i := by simp only [XB, dl, eq_comm (a := blk i), eq_comm (a := i), add_comm (XX i j)]
  rw [← symtab (f := fun a b => ∑ i ∈ range ND, PB a i * ∑ j ∈ range ND, XB i j * PB b j) (by simp only [mul_sum]; rw [sum_comm]; sx i h; sx j k; rw [s]; /-> i : ℕ;  h : i < ND;  j : ℕ;  k : j < ND  ⊢ PB b j * (XB i j * PB a i) = PB a i * (XB i j * PB b j) -/ ring)]
  --> ⊢ PY (max a b) (min a b) = ∑ i ∈ range ND, PB (max a b) i * ∑ j ∈ range ND, XB i j * PB (min a b) j
  simp only [PY, min_le_max, true_and]; generalize max a b = c; generalize min a b = d
  --> c d : ℕ
  --> ⊢ (if blk c = blk d then ∑ k ∈ range (bn (blk c)), PB c (bl (blk c) k) * XP d (bl (blk c) k) else 0) = ∑ i ∈ range ND, PB c i * ∑ j ∈ range ND, XB i j * PB d j
  have z {a b} (h : ¬blk a = blk b) : PB a b = 0 := if_neg h
  have w {a b} (h : ¬blk a = blk b) : XB a b = 0 := if_neg h
  have x (i) : ∑ j ∈ range ND, XB i j * PB d j = XP d i := by
    unfold XP; rw [blk_sum F d fun j => XB i j * PB d j]; split_ifs with h
    --> h : blk d = blk i
    --> ⊢ ∑ j ∈ range ND, XB i j * PB d j = ∑ j ∈ range ND, if blk d = blk j then XB i j * PB d j else 0
    · sx j k; split_ifs with l; rfl; /-> j : ℕ;  k : j < ND;  l : ¬blk d = blk j  ⊢ XB i j * PB d j = 0 -/ simp [z l]
    --> h : ¬blk d = blk i  ⊢ ∑ j ∈ range ND, XB i j * PB d j = 0
    · refine sum_eq_zero fun j _ => ?_
      --> j : ℕ;  x✝ : j ∈ range ND
      by_cases l : blk d = blk j
      --> l : blk d = blk j
      · rw [w (by omega), zero_mul]
      --> l : ¬blk d = blk j
      · simp [z l]
  rw [blk_sum F c fun i => PB c i * XP d i]; simp only [x]; split_ifs with h
  --> h : blk c = blk d
  --> ⊢ (∑ j ∈ range ND, if blk c = blk j then PB c j * XP d j else 0) = ∑ x ∈ range ND, PB c x * XP d x
  · sx j k; split_ifs with l; rfl; /-> j : ℕ;  k : j < ND;  l : ¬blk c = blk j  ⊢ 0 = PB c j * XP d j -/ simp [z l]
  --> h : ¬blk c = blk d  ⊢ 0 = ∑ x ∈ range ND, PB c x * XP d x
  · refine (sum_eq_zero fun j _ => ?_).symm
    --> j : ℕ;  x✝ : j ∈ range ND  ⊢ PB c j * XP d j = 0
    by_cases l : blk c = blk j
    --> l : blk c = blk j
    · rw [XP, if_neg (by omega), mul_zero]
    --> l : ¬blk c = blk j
    · simp [z l]
lemma dual (F : Facts) (m : ℕ → V n) : ∃ X : ℕ → V n, QF ip ND XM m ≤ 2 * ∑ a ∈ range ND, ip (X a) (m a) - QF ip ND PM X := by
  have P := fa20 F; simp only [PY_eq F] at P
  --> P : psd ND fun a b => PB b a - ∑ i ∈ range ND, PB a i * ∑ j ∈ range ND, XB i j * PB b j - 1e-9 * dl a b
  obtain ⟨y, h⟩ := solve (n := ND) (fun a b => PB b a) (fun x h => by
    --> x : ℕ → ℝ;  h : ∀ i < ND, ∑ j ∈ range ND, PB j i * x j = 0  ⊢ ∑ i ∈ range ND, x i * x i ≤ 0
    have k {B : ℕ → ℕ → ℝ} (h : ∀ i < ND, ∑ j ∈ range ND, B i j * x j = 0) : HQ ND x B 0 := sum_eq_zero fun i m => by simp only [mul_assoc, ← mul_sum, h i (mem_range.1 m), mul_zero]
    have d : HQ ND x dl (∑ i ∈ range ND, x i * x i) := sr fun i h => by simp [dl, h]
    have := (((k h).sub (k fun a _ => by
      --> a : ℕ;  x✝ : a < ND
      --> ⊢ ∑ j ∈ range ND, (∑ i ∈ range ND, PB a i * ∑ j_1 ∈ range ND, XB i j_1 * PB j j_1) * x j = 0
      simp only [mul_sum, sum_mul]; rw [← sc3]; refine sum_eq_zero fun i _ => sum_eq_zero fun j m => ?_
      --> i : ℕ;  x✝ : i ∈ range ND;  j : ℕ;  m : j ∈ range ND
      --> ⊢ ∑ k ∈ range ND, PB a i * (XB i j * PB k j) * x k = 0
      simp only [mul_assoc, ← mul_sum, h j (mem_range.1 m), mul_zero])).sub (d.cm _)).pos P
    --> this : 0 ≤ 0 - 0 - 1e-9 * ∑ i ∈ range ND, x i * x i
    linarith) (rv m)
  --> y : ℕ → V n;  h : ∀ i < ND, lc ND (fun b => PB b i) y = rv m i
  have a := psd_ip P y
  --> a : 0 ≤ QF ip ND (fun a b => PB b a - ∑ i ∈ range ND, PB a i * ∑ j ∈ range ND, XB i j * PB b j - 1e-9 * dl a b) y
  have b := psd_ip (fa18 F) y
  --> b : 0 ≤ QF ip ND (fun a b => PB b a - PX a b) y
  have c := psd_ip (fa19 F) (rv m)
  --> c : 0 ≤ QF ip ND (fun a b => XB a b - XX a b) (rv m)
  rw [QF_sub, QF_sub, ← QF_lc, QF_cg h] at a; rw [QF_sub] at b c
  --> a : 0 ≤ QF ip ND (fun a b => PB b a) y - QF ip ND XB (rv m) - QF ip ND (fun a b => 1e-9 * dl a b) y
  --> b : 0 ≤ QF ip ND (fun a b => PB b a) y - QF ip ND PX y
  --> c : 0 ≤ QF ip ND XB (rv m) - QF ip ND XX (rv m)
  have d : 0 ≤ QF ip ND (fun a b => 0.000000001 * dl a b) y := sum_nonneg fun i m => by simp [dl, mem_range.1 m]; have := ip_p (y i); /-> h : ∀ i < ND, lc ND (fun b => PB b i) y = rv m✝ i;  a : 0 ≤ QF ip ND (fun a b => PB b a) y - QF ip ND XB (rv m✝) - QF ip ND (fun a b => 1e-9 * dl a b) y;  c : 0 ≤ QF ip ND XB (rv m✝) - QF ip ND XX (rv m✝);  i : ℕ;  m : i ∈ range ND;  this : 0 ≤ (ip (y i)) (y i)  ⊢ 0 ≤ 1e-9 * (ip (y i)) (y i) -/ positivity
  have e : ∑ a ∈ range ND, ip (rv y a) (m a) = QF ip ND (fun a b => PB b a) y := by
    refine Eq.trans ?_ ((rot_sum F fun a b => ip (y a) (m b)).trans ?_) <;> sx a k
    --> a : ℕ;  k : a < ND  ⊢ (ip (rv y a)) (m a) = rot a ((ip (y a)) (m a)) ((ip (y (sw a))) (m a))
    · rw [rot_eq]; /-> ⊢ (ip (rv y a)) (m a) = rot a 1 0 * (ip (y a)) (m a) + rot a 0 1 * (ip (y (sw a))) (m a) -/ simp [rv]
    --> a : ℕ;  k : a < ND
    --> ⊢ rot a ((ip (y a)) (m a)) ((ip (y a)) (m (sw a))) = ∑ j ∈ range ND, (fun a b => PB b a) a j * (ip (y a)) (y j)
    · rw [lc_r, h a k, rot_eq]; /-> ⊢ rot a 1 0 * (ip (y a)) (m a) + rot a 0 1 * (ip (y a)) (m (sw a)) = (ip (y a)) (rv m a) -/ simp [rv]
  have f : QF ip ND PX y = _ := rot_QF F PM y
  --> f : QF ip ND PX y = QF ip ND PM (rv y)
  have g : QF ip ND XX (rv m) = _ := (rot_QF F XM _).trans (QF_cg fun _ => rv_rv F m)
  --> g : QF ip ND XX (rv m) = QF ip ND XM m
  exact ⟨rv y, by linarith⟩
def S4 (f : ℕ → ℕ → ℕ → ℕ → ℝ) := ∑ p ∈ range M, ∑ q ∈ range M, ∑ r ∈ range M, ∑ s ∈ range M, f p q r s
lemma sNN {f : ℕ → ℝ} {g : ℕ → ℕ → ℝ} (h : ∀ p < M, ∀ q < M, f (p*M+q) = g p q) : ∑ a ∈ range NN, f a = ∑ p ∈ range M, ∑ q ∈ range M, g p q := by
  rw [NN, sum_mm]; /-> ⊢ ∑ p ∈ range M, ∑ q ∈ range M, f (p * M + q) = ∑ p ∈ range M, ∑ q ∈ range M, g p q -/ exact sr fun p k => sr (h p k)
def Ez (P : V 19) (σ τ : Bool) (e : ℕ) : V 17 := lc nZ (te e) fun z => aa P σ τ (G (ns+z)) (G (ns+z)) - aa P σ τ (pz z) (pz z)
def G2 (P : V 19) (p q r s : ℕ) := g2 P (chi p) (chi q) (chi r) (chi s)
def G1 (P : V 19) (p q : ℕ) := g1 P (chi p) (chi q)
lemma twob (F : Facts) (P : V 19) {b} (H : HI (fun x : Fin 19 → Om => (1/‖(x 0).2-(x 1).2‖ + shift - wl (x 0).2 (x 1).2) * P.f x^2) (fa 17 * b)) :
    2 * (S4 (fun p q r s => X2 p q r s * G2 P p q r s) - ∑ σ, ∑ τ, ∑ e ∈ range 3, ip (Ez P σ τ e) (Ez P σ τ e)) ≤ b := by
  obtain ⟨m, hm⟩ : ∃ m : Bool → Bool → ℕ → V 17, ∀ σ τ a, m σ τ a = ∑ z ∈ range (pl a), aa P σ τ (pu a z) (pv a z) := ⟨_, fun _ _ _ => rfl⟩
  choose X hX using fun σ τ => dual F (m σ τ)
  --> X : Bool → Bool → ℕ → V 17
  --> hX : ∀ (σ τ : Bool), QF ip ND XM (m σ τ) ≤ 2 * ∑ a ∈ range ND, (ip (X σ τ a)) (m σ τ a) - QF ip ND PM (X σ τ)
  refine le_trans (le_trans (le_of_eq ?_) (sum_le_sum fun σ _ => sum_le_sum fun τ _ => (hX σ τ).trans_eq ?_))
    (bazley (n := 17) P pw_bd (W := fun x y => 1/‖x-y‖ + shift - wl x y) H (p_ok F) ((range ND).sigma fun a => range (pl a)) (fun i => pu i.1 i.2) (fun i => pv i.1 i.2) fun σ τ i => X σ τ i.1)
  swap
  --> σ : Bool;  x✝¹ : σ ∈ univ;  τ : Bool;  x✝ : τ ∈ univ
  --> ⊢ 2 * ∑ a ∈ range ND, (ip (X σ τ a)) (m σ τ a) - QF ip ND PM (X σ τ) = 2 * ∑ i ∈ (range ND).sigma fun a => range (pl a), (ip (X σ τ i.fst)) (aa P σ τ (pu i.fst i.snd) (pv i.fst i.snd)) - ∑ i ∈ (range ND).sigma fun a => range (pl a), ∑ j ∈ (range ND).sigma fun a => range (pl a), ((Wb pw_bd) (pu i.fst i.snd * pu j.fst j.snd)) (pv i.fst i.snd * pv j.fst j.snd) * (ip (X σ τ i.fst)) (X σ τ j.fst)
  · simp only [sum_sigma, hm, map_sum, QF, PM_eq F, sum_mul]; congr 1; sx a h; /-> a : ℕ;  h : a < ND  ⊢ ∑ x ∈ range ND, ∑ x_1 ∈ range (pl a), ∑ i ∈ range (pl x), (Pv (pu a x_1 * pu x i)) (pv a x_1 * pv x i) * (ip (X σ τ a)) (X σ τ x) = ∑ x ∈ range (pl a), ∑ x_1 ∈ range ND, ∑ x_2 ∈ range (pl x_1), ((Wb pw_bd) (pu a x * pu x_1 x_2)) (pv a x * pv x_1 x_2) * (ip (X σ τ a)) (X σ τ x_1) -/ exact sum_comm
  --> ⊢ … = ∑ i, ∑ i_1, QF ip ND XM (m i i_1)
  have m1 (σ τ) {p q} (h : p < M) (k : q < M) : m σ τ (p*M+q) = aa P σ τ (chi p) (chi q) := by
    simp only [hm, pl, pu, pv, lt_NN h k, if_true, dm k, sum_range_one]
  have e1 (σ τ e) (h : e < 3) : Ez P σ τ e = lc ND (TE e) (m σ τ) := by
    simp only [Ez, lc, smul_sub, sum_sub_distrib]; rw [ND, sum_range_add, sub_eq_neg_add]; congr 1
    --> ⊢ -∑ x ∈ range nZ, te e x • aa P σ τ (pz x) (pz x) = ∑ x ∈ range NN, TE e x • m σ τ x
    · have (z : ℕ) : aa P σ τ (pz z) (pz z) = ∑ a ∈ range NN, (Pz z (a/M) * Pz z (a%M)) • m σ τ a := by
        rw [NN, sum_mm, aa]; simp only [pz, lc, map_sum, map_smul, LinearMap.sum_apply, LinearMap.smul_apply, smul_sum]
        --> ⊢ ∑ x ∈ range M, ∑ x_1 ∈ range M, Pz z x • Pz z x_1 • ((an τ) (chi x_1)) (((an σ) (chi x)) P) = ∑ p ∈ range M, ∑ q ∈ range M, (Pz z ((p * M + q) / M) * Pz z ((p * M + q) % M)) • m σ τ (p * M + q)
        sx p h; sx q k; simp only [m1 σ τ h k, dm k, aa]; /-> p : ℕ;  h : p < M;  q : ℕ;  k : q < M  ⊢ Pz z p • Pz z q • ((an τ) (chi q)) (((an σ) (chi p)) P) = (Pz z p * Pz z q) • ((an τ) (chi q)) (((an σ) (chi p)) P) -/ module
      simp only [this, smul_sum]; rw [sum_comm, ← sum_neg_distrib]; sx a k
      --> a : ℕ;  k : a < NN
      --> ⊢ -∑ x ∈ range nZ, te e x • (Pz x (a / M) * Pz x (a % M)) • m σ τ a = TE e a • m σ τ a
      rw [TE, if_pos k, neg_smul, sum_smul]; congr 1; sx z l; unfold te; /-> z : ℕ;  l : z < nZ  ⊢ (if eg z = e then tz z else 0) • (Pz z (a / M) * Pz z (a % M)) • m σ τ a = (if eg z = e then tz z * Pz z (a / M) * Pz z (a % M) else 0) • m σ τ a -/ split_ifs <;> module
    --> ⊢ ∑ x ∈ range nZ, te e x • aa P σ τ (G (ns + x)) (G (ns + x)) = ∑ x ∈ range 3, TE e (NN + x) • m σ τ (NN + x)
    · simp [TE, dl, h, hm, pl, pu, pv, aa]
  have e2 (σ τ) : QF ip ND XM (m σ τ) = 2 * (S4 (fun p q r s => X2 p q r s * ip (aa P σ τ (chi p) (chi q)) (aa P σ τ (chi r) (chi s))) - ∑ e ∈ range 3, ip (Ez P σ τ e) (Ez P σ τ e)) := by
    simp only [QF, XM, mul_assoc (2:ℝ), ← mul_sum, sub_mul, sum_sub_distrib]; congr 2
    --> ⊢ ∑ x ∈ range ND, ∑ x_1 ∈ range ND, (if x < NN ∧ x_1 < NN then X2 (x / M) (x % M) (x_1 / M) (x_1 % M) else 0) * (ip (m σ τ x)) (m σ τ x_1) = S4 …
    · simp only [ND, sum_range_add, add_lt_iff_neg_left, Nat.not_lt_zero, and_false, false_and, if_false, zero_mul, sum_const_zero, add_zero]
      --> ⊢ ∑ x ∈ range NN, ∑ x_1 ∈ range NN, … = …
      exact sNN fun p a q b => sNN fun r c s d => by simp only [lt_NN a b, lt_NN c d, and_self, if_true, dm b, dm d, m1 σ τ a b, m1 σ τ c d]
    --> ⊢ ∑ x ∈ range ND, ∑ x_1 ∈ range ND, (∑ e ∈ range 3, TE e x * TE e x_1) * (ip (m σ τ x)) (m σ τ x_1) = …
    · simp only [sum_mul]; rw [sc3]; sx e h; /-> e : ℕ;  h : e < 3  ⊢ ∑ i ∈ range ND, ∑ j ∈ range ND, TE e i * TE e j * (ip (m σ τ i)) (m σ τ j) = (ip (Ez P σ τ e)) (Ez P σ τ e) -/ rw [e1 σ τ e h, lc_2]
  simp only [e2, G2, g2, Fintype.sum_bool, S4, mul_add, sum_add_distrib]; ring

lemma Gr_psd (t m) : psd m (Gr t) := fun x => by
  have e (a b) : Gr t a b = (if lab a = lab b then ∑ k ∈ range (rk t (lab a)), Fg t a k * Fg t b k else 0) + if a = b then dg t a^2 else 0 := by
    rw [Gr, Gr0, if_pos min_le_max]
    --> ⊢ ((if lab (max a b) = lab (min a b) then ∑ k ∈ range (rk t (lab (max a b))), Fg t (max a b) k * Fg t (min a b) k else 0) + if max a b = min a b then dg t (max a b) ^ 2 else 0) = …
    refine symtab (f := fun a b => (if lab a = lab b then ∑ k ∈ range (rk t (lab a)), Fg t a k * Fg t b k else 0) + if a = b then dg t a^2 else 0) ?_
    --> ⊢ ((if lab b = lab a then ∑ k ∈ range (rk t (lab b)), Fg t b k * Fg t a k else 0) + if b = a then dg t b ^ 2 else 0) = …
    congr 1 <;> split_ifs <;> simp_all [mul_comm]
  simp only [e, mul_add, add_mul, sum_add_distrib]
  --> ⊢ 0 ≤ ∑ x_1 ∈ range m, ∑ x_2 ∈ range m, (x x_1 * if lab x_1 = lab x_2 then ∑ k ∈ range (rk t (lab x_1)), Fg t x_1 k * Fg t x_2 k else 0) * x x_2 + ∑ x_1 ∈ range m, ∑ x_2 ∈ range m, (x x_1 * if x_1 = x_2 then dg t x_1 ^ 2 else 0) * x x_2
  refine add_nonneg ?_ (sum_nonneg fun i m => by simp [mem_range.1 m]; /-> i : ℕ;  m : i ∈ range m✝  ⊢ 0 ≤ x i * dg t i ^ 2 * x i -/ nlinarith [sq_nonneg (x i * dg t i)])
  --> ⊢ 0 ≤ ∑ x_1 ∈ range m, ∑ x_2 ∈ range m, (x x_1 * if lab x_1 = lab x_2 then ∑ k ∈ range (rk t (lab x_1)), Fg t x_1 k * Fg t x_2 k else 0) * x x_2
  obtain ⟨L, hL⟩ := ((range m).image lab).exists_nat_subset_range
  --> L : ℕ;  hL : image lab (range m) ⊆ range L
  have : 0 ≤ ∑ l ∈ range L, ∑ k ∈ range (rk t l), (∑ a ∈ range m, if lab a = l then x a * Fg t a k else 0)^2 := by positivity
  refine this.trans_eq ?_
  --> ⊢ ∑ l ∈ range L, ∑ k ∈ range (rk t l), (∑ a ∈ range m, if lab a = l then x a * Fg t a k else 0) ^ 2 = …
  simp only [pow_two, sum_mul_sum]; rw [sr fun l _ => (sc3 _ _ _ _).symm, ← sc3]; sx a h; sx b k
  --> a : ℕ;  h : a < m;  b : ℕ;  k : b < m
  --> ⊢ (∑ k ∈ range L, ∑ k_1 ∈ range (rk t k), (if lab a = k then x a * Fg t a k_1 else 0) * if lab b = k then x b * Fg t b k_1 else 0) = (x a * if lab a = lab b then ∑ k ∈ range (rk t (lab a)), Fg t a k * Fg t b k else 0) * x b
  rw [sum_eq_single_of_mem (lab a) (hL (mem_image_of_mem _ (mem_range.2 h))) fun l _ e => by simp [e.symm]]
  --> ⊢ (∑ k ∈ range (rk t (lab a)), (if lab a = lab a then x a * Fg t a k else 0) * if lab b = lab a then x b * Fg t b k else 0) = …
  simp only [eq_comm (a := lab b), if_true]; split_ifs
  --> h✝ : lab a = lab b
  --> ⊢ ∑ x_1 ∈ range (rk t (lab a)), x a * Fg t a x_1 * (x b * Fg t b x_1) = (x a * …) * x b
  · simp only [mul_sum, sum_mul]; /-> ⊢ … = ∑ i ∈ range (rk t (lab a)), x a * (Fg t a i * Fg t b i) * x b -/ srg
  --> h✝ : ¬lab a = lab b  ⊢ ∑ x_1 ∈ range (rk t (lab a)), x a * Fg t a x_1 * 0 = x a * 0 * x b
  · simp
lemma Gr_S (t) (u : ℕ → ℕ → V n) : 0 ≤ S4 fun p q r s => Gr t (p*M+q) (r*M+s) * ip (u p q) (u r s) :=
  (psd_ip (Gr_psd t NN) fun a => u (a/M) (a%M)).trans_eq (sNN fun p a q b => sNN fun r c s d => by simp only [dm b, dm d])
def sE (P : V 19) (a : ℕ) : V 19 := if a < NN then Es P (chi (a/M)) (chi (a%M)) else P
lemma sE_ (P) {p q} (h : p < M) (k : q < M) : sE P (p*M+q) = Es P (chi p) (chi q) := by simp only [sE, lt_NN h k, if_true, dm k]
lemma sE_N (P) : sE P NN = P := by simp [sE]
def Xi (P : V 19) (j : ℕ) := lc (NN+1) (fun a => KF a j) (sE P)
lemma s12 (f) : S4 f = S4 fun p q r s => f q p r s := sum_comm
lemma s23 (f) : S4 f = S4 fun p q r s => f p r q s := sr fun _ _ => sum_comm
lemma s34 (f) : S4 f = S4 fun p q r s => f p q s r := sr fun _ _ => sr fun _ _ => sum_comm
lemma S4_add (f g) : S4 f + S4 g = S4 fun p q r s => f p q r s + g p q r s := by simp [S4, sum_add_distrib]
lemma S4_cm (c f) : c * S4 f = S4 fun p q r s => c * f p q r s := by simp [S4, mul_sum]
lemma sos (P : V 19) : 1/2 * QF ip nj Gm (Xi P) ≤ S4 (fun p q r s => X2 p q r s * G2 P p q r s) + ∑ p ∈ range M, ∑ q ∈ range M, X1 p q * G1 P p q + X0 * ip P P := by
  have a : 1/2 * QF ip nj Gm (Xi P) ≤ QF ip (NN+1) Zs (sE P) := by
    refine (le_add_of_nonneg_left (psd_ip (Gr_psd 0 (NN+1)) (sE P))).trans_eq ?_
    --> ⊢ QF ip (NN + 1) (Gr 0) (sE P) + 1 / 2 * QF ip nj Gm (Xi P) = QF ip (NN + 1) Zs (sE P)
    unfold Xi; rw [QF_lc, QF, QF, QF, mul_sum, ← sum_add_distrib]; sx a h; rw [mul_sum, ← sum_add_distrib]; sx b k
    --> a : ℕ;  h : a < NN + 1;  b : ℕ;  k : b < NN + 1
    --> ⊢ Gr 0 a b * (ip (sE P a)) (sE P b) + 1 / 2 * ((∑ i ∈ range nj, KF a i * ∑ j ∈ range nj, Gm i j * KF b j) * (ip (sE P a)) (sE P b)) = Zs a b * (ip (sE P a)) (sE P b)
    simp only [Zs, KG, mul_comm (Gm _ _)]; /-> ⊢ Gr 0 a b * (ip (sE P a)) (sE P b) + 1 / 2 * ((∑ x ∈ range nj, KF a x * ∑ x_1 ∈ range nj, KF b x_1 * Gm x x_1) * (ip (sE P a)) (sE P b)) = (Gr 0 a b + 1 / 2 * ∑ j ∈ range nj, KF a j * ∑ k ∈ range nj, KF b k * Gm j k) * (ip (sE P a)) (sE P b) -/ ring
  have b : QF ip (NN+1) Zs (sE P) = S4 (fun p q r s => ZS p q r s * (SS p r * G1 P q s + G2 P q r p s)) + ∑ p ∈ range M, ∑ q ∈ range M, (Zs NN (p*M+q) + Zs (p*M+q) NN) * G1 P p q + Zs NN NN * ip P P := by
    simp only [QF, sum_range_succ, sE_N]; rw [sum_add_distrib, ← add_assoc, add_assoc (∑ _ ∈ _, _), ← sum_add_distrib]; congr 2
    --> ⊢ ∑ x ∈ range NN, ∑ j ∈ range NN, Zs x j * (ip (sE P x)) (sE P j) = S4 …
    · exact sNN fun p a q b => sNN fun r c s d => by rw [sE_ P a b, sE_ P c d, Es_2, ← SS_eq]; /-> p : ℕ;  a : p < M;  q : ℕ;  b : q < M;  r : ℕ;  c : r < M;  s : ℕ;  d : s < M  ⊢ Zs (p * M + q) (r * M + s) * (SS p r * g1 P (chi q) (chi s) + g2 P (chi q) (chi r) (chi p) (chi s)) = (fun p q r s => …) p q r s -/ rfl
    --> ⊢ ∑ x ∈ range NN, (Zs x NN * (ip (sE P x)) P + Zs NN x * (ip P) (sE P x)) = …
    · exact sNN fun p a q b => by rw [sE_ P a b, ip_c _ P, Es_1, G1]; /-> p : ℕ;  a : p < M;  q : ℕ;  b : q < M  ⊢ Zs (p * M + q) NN * g1 P (chi p) (chi q) + Zs NN (p * M + q) * g1 P (chi p) (chi q) = … * g1 P (chi p) (chi q) -/ ring
  have gs (p q r s) : G2 P p q r s = G2 P q p s r := by
    simp only [G2, g2, aa, an_an _ _ (chi q) (chi p), an_an _ _ (chi s) (chi r)]; simp; ring
  have c : 0 ≤ S4 fun p q r s => ZT p q r s * (3 * SS p r * G1 P q s - G2 P q r s p - G2 P r q p s - G2 P q r p s) := by
    have u := fun σ τ => Gr_S 1 fun p q => Eo P σ τ (chi p) (chi q)
    --> u : ∀ (σ τ : Bool), 0 ≤ S4 fun p q r s => Gr 1 (p * M + q) (r * M + s) * (ip (Eo P σ τ (chi p) (chi q))) (Eo P σ τ (chi r) (chi s))
    refine (add_nonneg (Gr_S 1 fun p q => Eo P true true (chi p) (chi q) - Eo P false false (chi p) (chi q)) (mul_nonneg two_pos.le (add_nonneg (u true false) (u false true)))).trans_eq ?_
    simp only [S4_add, S4_cm]; congr 1; funext p q r s
    --> p q r s : ℕ
    --> ⊢ Gr 1 (p * M + q) (r * M + s) * (ip (Eo P true true (chi p) (chi q) - Eo P false false (chi p) (chi q))) (Eo P true true (chi r) (chi s) - Eo P false false (chi r) (chi s)) + 2 * (Gr 1 (p * M + q) (r * M + s) * (ip (Eo P true false (chi p) (chi q))) (Eo P true false (chi r) (chi s)) + Gr 1 (p * M + q) (r * M + s) * (ip (Eo P false true (chi p) (chi q))) (Eo P false true (chi r) (chi s))) = …
    rw [gs r q]; simp only [ZT, G1, G2, SS_eq]; /-> ⊢ … = Gr 1 (p * M + q) (r * M + s) * (3 * (Sv (chi p)) (chi r) * g1 P (chi q) (chi s) - g2 P (chi q) (chi r) (chi s) (chi p) - g2 P (chi q) (chi r) (chi s) (chi p) - g2 P (chi q) (chi r) (chi p) (chi s)) -/ linear_combination Gr 1 (p*M+q) (r*M+s) * Et_2 P (chi p) (chi q) (chi r) (chi s)
  have d : 0 ≤ S4 fun p q r s => ZQ p q r s * ((4 * SS p r * SS q s - 2 * SS p s * SS q r) * ip P P - 2 * SS p r * G1 P q s - 2 * SS q s * G1 P p r + SS p s * G1 P q r + SS q r * G1 P p s + G2 P r s p q) := by
    refine (sum_nonneg fun σ (_ : σ ∈ univ) => sum_nonneg fun τ (_ : τ ∈ univ) => Gr_S 2 fun p q => cr σ (chi p) (cr τ (chi q) P)).trans_eq ?_
    --> ⊢ (∑ i, ∑ i_1, S4 fun p q r s => Gr 2 (p * M + q) (r * M + s) * (ip (cr i (chi p) (cr i_1 (chi q) P))) (cr i (chi r) (cr i_1 (chi s) P))) = …
    simp only [G1, G2, SS_eq, ← Q_2, ZQ, Fintype.sum_bool, S4_add, mul_add]
  have p1 : S4 (fun p q r s => (ZS r p q s - ZT r p q s) * G2 P p q r s + SS r s * ZQ r p q s * G1 P p q) = _ := (s23 _).trans (s12 _)
  --> p1 : (S4 fun p q r s => (ZS r p q s - ZT r p q s) * G2 P p q r s + SS r s * ZQ r p q s * G1 P p q) = S4 fun p q r s => (ZS p q r s - ZT p q r s) * G2 P q r p s + SS p s * ZQ p q r s * G1 P q r
  have p2 : S4 (fun p q r s => -ZT s p q r * G2 P p q r s) = _ := ((s34 _).trans (s23 _)).trans (s12 _)
  --> p2 : (S4 fun p q r s => -ZT s p q r * G2 P p q r s) = S4 fun p q r s => -ZT p q r s * G2 P q r s p
  have p3 : S4 (fun p q r s => -ZT r q p s * G2 P p q r s) = _ := ((s12 _).trans (s23 _)).trans (s12 _)
  --> p3 : (S4 fun p q r s => -ZT r q p s * G2 P p q r s) = S4 fun p q r s => -ZT p q r s * G2 P r q p s
  have p4 : S4 (fun p q r s => ZQ r s p q * G2 P p q r s) = _ := (((s23 _).trans (s12 _)).trans (s34 _)).trans (s23 _)
  --> p4 : (S4 fun p q r s => ZQ r s p q * G2 P p q r s) = S4 fun p q r s => ZQ p q r s * G2 P r s p q
  have p5 : S4 (fun p q r s => SS r s * (ZS r p s q + 3 * ZT r p s q - 2 * ZQ r p s q) * G1 P p q) = _ := ((s23 _).trans (s12 _)).trans (s34 _)
  --> p5 : (S4 fun p q r s => SS r s * (ZS r p s q + 3 * ZT r p s q - 2 * ZQ r p s q) * G1 P p q) = S4 fun p q r s => SS p r * (ZS p q r s + 3 * ZT p q r s - 2 * ZQ p q r s) * G1 P q s
  have p6 : S4 (fun p q r s => -2 * SS r s * ZQ p r q s * G1 P p q) = _ := s23 _
  --> p6 : (S4 fun p q r s => -2 * SS r s * ZQ p r q s * G1 P p q) = S4 fun p q r s => -2 * SS q s * ZQ p q r s * G1 P p r
  have p7 : S4 (fun p q r s => SS r s * ZQ p r s q * G1 P p q) = _ := (s23 _).trans (s34 _)
  --> p7 : (S4 fun p q r s => SS r s * ZQ p r s q * G1 P p q) = S4 fun p q r s => SS q r * ZQ p q r s * G1 P p s
  have e : ∑ p ∈ range M, ∑ q ∈ range M, X1 p q * G1 P p q = ∑ p ∈ range M, ∑ q ∈ range M, (Zs NN (p*M+q) + Zs (p*M+q) NN) * G1 P p q
      + S4 fun p q r s => SS r s * (ZS r p s q + 3 * ZT r p s q - 2 * ZQ r p s q - 2 * ZQ p r q s + ZQ r p q s + ZQ p r s q) * G1 P p q := by
    simp only [X1, add_mul _ (∑ _ ∈ _, _), sum_add_distrib, sum_mul, S4]
  have f : X0 * ip P P = Zs NN NN * ip P P + S4 fun p q r s => ZQ p q r s * (4 * SS p r * SS q s - 2 * SS p s * SS q r) * ip P P := by
    simp only [X0, add_mul, sum_mul, S4]
  have cg {f g} (h : ∀ p q r s, f p q r s = g p q r s) : S4 f = S4 g := by simp only [S4, h]
  have pp := congr($p1 + $p2 + $p3 + $p4 + $p5 + $p6 + $p7)
  have key {A B C D E X1 X2 L R : ℝ} {Y Z} (a : X1 ≤ A + Y + Z) (c : 0 ≤ B) (d : 0 ≤ C) (p : L = R) (h : D + E = L) (k : A + B + C = R + X2) : X1 ≤ D + (Y + E) + (Z + X2) := by linarith only [a, c, d, p, h, k]
  rw [e, f]
  --> ⊢ 1 / 2 * QF ip nj Gm (Xi P) ≤ … + (∑ p ∈ range M, ∑ q ∈ range M, (Zs NN (p * M + q) + Zs (p * M + q) NN) * G1 P p q + S4 fun p q r s => SS r s * (ZS r p s q + 3 * ZT r p s q - 2 * ZQ r p s q - 2 * ZQ p r q s + ZQ r p q s + ZQ p r s q) * G1 P p q) + (Zs NN NN * (ip P) P + S4 fun p q r s => ZQ p q r s * (4 * SS p r * SS q s - 2 * SS p s * SS q r) * (ip P) P)
  refine key (a.trans_eq b) c d pp ?_ ?_ <;> simp only [S4_add] <;> refine cg fun p q r s => ?_ <;> (try unfold X2) <;> ring
lemma ons (F : Facts) (x : Fin 19 → Space) (t : ℝ) (c : ℕ → ℝ) :
    2 * ∑ j ∈ range nj, ((∑ i, G (oJ+j) (x i)) * t) * c j - ∑ j ∈ range nj, ∑ k ∈ range nj, Gm j k * (c j * c k) ≤ (∑ i, ∑ j, wl (x i) (x j)) * t^2 := by
  have S (k A B) : Sv (Ga (sv (ow+k)/2) A) (Ga (sv (ow+k)/2) B) = kk (sv (ow+k)) (‖A-B‖^2) := by rw [Ga_S (half_pos (svp _)) (half_pos (svp _)), add_halves]
  have h (k) (m : k ∈ range mw) (u v : O) : 2 * (t * Sv u v) - Sv v v / co (ow+k) ≤ co (ow+k) * Sv u u * t^2 := by
    have p := (fa5 F).2 k (mem_range.1 m)
    --> p : 0 < co (ow + k)
    rw [← sub_nonneg]; refine (div_nonneg (Sv_p ((co (ow+k)*t) • u - v)) p.le).trans_eq ?_
    --> ⊢ (Sv ((co (ow + k) * t) • u - v)) ((co (ow + k) * t) • u - v) / co (ow + k) = co (ow + k) * (Sv u) u * t ^ 2 - (2 * (t * (Sv u) v) - (Sv v) v / co (ow + k))
    simp [Sv_c v u]; field_simp; /-> ⊢ co (ow + k) * t * (co (ow + k) * t * (Sv u) u - (Sv u) v) - (co (ow + k) * t * (Sv u) v - (Sv v) v) = co (ow + k) ^ 2 * t ^ 2 * (Sv u) u - (co (ow + k) * t * (Sv u) v * 2 - (Sv v) v) -/ ring
  have := sum_le_sum fun k m => h k m (∑ i, Ga (sv (ow+k)/2) (x i)) (lc nj (fun j => if sc j = k then c j else 0) fun j => Ga (sv (ow+k)/2) (Pt (oJ+j)))
  rw [sum_sub_distrib, ← mul_sum, ← sum_mul] at this
  refine le_trans (le_of_eq ?_) (this.trans_eq ?_)
  --> ⊢ … = 2 * ∑ i ∈ range mw, t * (Sv (∑ i_1, Ga (sv (ow + i) / 2) (x i_1))) (lc nj (fun j => if sc j = i then c j else 0) fun j => Ga (sv (ow + i) / 2) (Pt (oJ + j))) - ∑ x ∈ range mw, (Sv (lc nj (fun j => if sc j = x then c j else 0) fun j => Ga (sv (ow + x) / 2) (Pt (oJ + j)))) (lc nj (fun j => if sc j = x then c j else 0) fun j => Ga (sv (ow + x) / 2) (Pt (oJ + j))) / co (ow + x)
  · congr 1
    --> ⊢ 2 * ∑ j ∈ range nj, (∑ i, (G (oJ + j)).f (x i)) * t * c j = 2 * ∑ i ∈ range mw, t * (Sv (∑ i_1, Ga (sv (ow + i) / 2) (x i_1))) (lc nj (fun j => if sc j = i then c j else 0) fun j => Ga (sv (ow + i) / 2) (Pt (oJ + j)))
    · congr 1; simp only [← lc_r]; simp only [LinearMap.map_sum₂, S, mul_sum (range nj) _ t]; rw [sum_comm (s := range mw)]; sx j l
      --> j : ℕ;  l : j < nj
      --> ⊢ … = ∑ x_1 ∈ range mw, t * ((if sc j = x_1 then c j else 0) * ∑ x_2, kk (sv (ow + x_1)) (‖x x_2 - Pt (oJ + j)‖ ^ 2))
      obtain ⟨a, b⟩ := (fa5 F).1 j l
      --> a : sc j < mw;  b : ls (oJ + j) = ls (ow + sc j)
      simp [a, G_, sv, b]; /-> ⊢ (∑ x_1, kk (rexp (ls (ow + sc j))) (‖x x_1 - Pt (oJ + j)‖ ^ 2)) * t * c j = t * (c j * ∑ x_1, kk (rexp (ls (ow + sc j))) (‖x x_1 - Pt (oJ + j)‖ ^ 2)) -/ ring
    --> ⊢ ∑ j ∈ range nj, ∑ k ∈ range nj, Gm j k * (c j * c k) = ∑ x ∈ range mw, (Sv (lc nj (fun j => if sc j = x then c j else 0) fun j => Ga (sv (ow + x) / 2) (Pt (oJ + j)))) (lc nj (fun j => if sc j = x then c j else 0) fun j => Ga (sv (ow + x) / 2) (Pt (oJ + j))) / co (ow + x)
    · simp only [lc_2, S, sum_div]; rw [← sc3]; sx j l; sx k m
      --> j : ℕ;  l : j < nj;  k : ℕ;  m : k < nj
      --> ⊢ Gm j k * (c j * c k) = ∑ k_1 ∈ range mw, ((if sc j = k_1 then c j else 0) * if sc k = k_1 then c k else 0) * kk (sv (ow + k_1)) (‖Pt (oJ + j) - Pt (oJ + k)‖ ^ 2) / co (ow + k_1)
      simp [ite_div, ((fa5 F).1 k m).1, Gm, DD_eq, ke_eq]; split_ifs with e; (rw [e]; ring); /-> e : ¬sc j = sc k  ⊢ 0 = 0 -/ rfl
  --> ⊢ (∑ i ∈ range mw, co (ow + i) * (Sv (∑ i_1, Ga (sv (ow + i) / 2) (x i_1))) (∑ i_1, Ga (sv (ow + i) / 2) (x i_1))) * t ^ 2 = (∑ i, ∑ j, wl (x i) (x j)) * t ^ 2
  · congr 1; simp only [LinearMap.map_sum₂]; simp only [map_sum, S, wl, mul_sum]; /-> ⊢ ∑ x_1 ∈ range mw, ∑ x_2, ∑ i, co (ow + x_1) * kk (sv (ow + x_1)) (‖x x_2 - x i‖ ^ 2) = ∑ i, ∑ j, ∑ k ∈ range mw, co (ow + k) * kk (sv (ow + k)) (‖x i - x j‖ ^ 2) -/ simp only [sum_comm (s := range mw)]
lemma Xi_M (P : V 19) : ∑ j ∈ range nj, ip (Mg (G (oJ+j)) P) (Xi P j) = ∑ q ∈ range M, g1 P (RK q) (chi q) + ip (Mg (gs oJ nj) P) P := by
  simp only [Xi, ← lc_r, sum_range_succ, sum_add_distrib, sE_N]; congr 1
  --> ⊢ ∑ x ∈ range nj, ∑ i ∈ range NN, KF i x * (ip (Mg (G (oJ + x)) P)) (sE P i) = ∑ q ∈ range M, g1 P (RK q) (chi q)
  · have (q : ℕ) : g1 P (RK q) (chi q) = ∑ j ∈ range nj, ∑ p ∈ range M, KA j p q * g1 P (G (oJ+j) * chi p) (chi q) := by
      simp [g1, RK, lc, mul_sum, mul_smul_comm, mul_add, sum_add_distrib]
    simp only [this]; rw [← sc3]; sx j h
    --> j : ℕ;  h : j < nj
    --> ⊢ ∑ i ∈ range NN, KF i j * (ip (Mg (G (oJ + j)) P)) (sE P i) = ∑ j_1 ∈ range M, ∑ k ∈ range M, KA j j_1 k * g1 P (G (oJ + j) * chi j_1) (chi k)
    have K (f : ℕ → ℕ → ℝ) : ∑ p ∈ range M, ∑ q ∈ range M, KA j p q * f p q = ∑ p ∈ range M, ∑ q ∈ range M, Kd j p q * (f p q - f q p) := by
      simp only [KA, sub_mul, mul_sub, sum_sub_distrib]; congr 1; /-> ⊢ ∑ x ∈ range M, ∑ x_1 ∈ range M, Kd j x_1 x * f x x_1 = ∑ x ∈ range M, ∑ x_1 ∈ range M, Kd j x x_1 * f x_1 x -/ exact sum_comm
    rw [sNN (g := fun p q => KA j p q * ip (Mg (G (oJ+j)) P) (Es P (chi p) (chi q))) fun p a q b => by simp only [sE_ P a b, KF, lt_NN a b, if_true, dm b], K, K]
    --> ⊢ ∑ p ∈ range M, ∑ q ∈ range M, Kd j p q * ((ip (Mg (G (oJ + j)) P)) (Es P (chi p) (chi q)) - (ip (Mg (G (oJ + j)) P)) (Es P (chi q) (chi p))) = ∑ p ∈ range M, ∑ q ∈ range M, Kd j p q * (g1 P (G (oJ + j) * chi p) (chi q) - g1 P (G (oJ + j) * chi q) (chi p))
    simp only [Es_M]
  --> ⊢ ∑ x ∈ range nj, KF NN x * (ip (Mg (G (oJ + x)) P)) P = (ip (Mg (gs oJ nj) P)) P
  · refine (HN.sum _ fun j => (ipN _ _).cm _).eq (ipN _ _) fun x => ?_
    --> x : Fin 19 → Om
    --> ⊢ ∑ i ∈ range nj, KF NN i * ((Mg (G (oJ + i)) P).f x * P.f x) = (Mg (gs oJ nj) P).f x * P.f x
    simp only [KF, lt_irrefl, if_false, Mg_, gs, lc, O.sum_, O.smul_]; rw [sum_comm]
    --> ⊢ ∑ i ∈ range nj, co (oJ + i) * ((∑ i_1, (G (oJ + i)).f (x i_1).2) * P.f x * P.f x) = (∑ y ∈ range nj, ∑ x_1, co (oJ + y) * (G (oJ + y)).f (x x_1).2) * P.f x * P.f x
    simp only [sum_mul, mul_sum, mul_assoc]
end Numerics
end
noncomputable section
open MeasureTheory Finset Real
namespace Numerics
lemma WW_eq (z y) : WW z y = Sv (G (ns+z) + pz z) (G (ns+y) + pz y) := by
  simp only [WW, WX, OV_eq, SG_eq, SS_eq, lc_l, mul_add, sum_add_distrib, lc_r]
  --> ⊢ (Sv (G (ns + z))) (G (ns + y)) + (Sv (G (ns + y))) (lc M (Pz z) chi) + ((Sv (G (ns + z))) (lc M (Pz y) chi) + (Sv (lc M (Pz z) chi)) (lc M (Pz y) chi)) = …
  simp [pz, Sv_c (G (ns+y))]; /-> ⊢ (Sv (G (ns + z))) (G (ns + y)) + (Sv (lc M (Pz z) chi)) (G (ns + y)) + … = (Sv (G (ns + z))) (G (ns + y)) + (Sv (G (ns + z))) (lc M (Pz y) chi) + ((Sv (lc M (Pz z) chi)) (G (ns + y)) + (Sv (lc M (Pz z) chi)) (lc M (Pz y) chi)) -/ ring
set_option maxHeartbeats 1000000 in
lemma lower_ok (F : Facts) (ψ) (h : (molecule 19 10 nuclei).IsState ψ) : lower ≤ (molecule 19 10 nuclei).energy ψ := by
  refine reduce (fun P sl a b g A B => ?_) ψ h
  --> P : V 19;  sl : (Fin 18 → Om) → Bool → O;  a b : ℝ;  g : Good P sl
  --> A : HN (fun x => ∑ σ, (hh (sl x σ)) (sl x σ)) a
  --> B : HI (fun x => 1 / ‖(x 0).2 - (x 1).2‖ * P.f x ^ 2) (fa 17 * b)
  --> ⊢ (lower - En) * (ip P) P ≤ a + b / 2
  have wb : Bd fun z : Space × Space => wl z.1 z.2 := .sum _ fun _ => (Bd.const _).mul (kk_bd (svp _))
  obtain ⟨w, W⟩ : ∃ w, HI (fun x : Fin 19 → Om => wl (x 0).2 (x 1).2 * P.f x^2) (fa 17 * w) :=
    ⟨_, ((wb.comp (h := fun x : Fin 19 → Om => ((x 0).2, (x 1).2)) (by fun_prop)).bi P.bi.sq).hi.of (fun _ => rfl) (mul_div_cancel₀ _ (fa_pos 17).ne')⟩
  have f19 : fa 19 = 342 * fa 17 := by rw [fa_s 18, fa_s 17]; push_cast; /-> ⊢ (18 + 1) * ((17 + 1) * fa 17) = 342 * fa 17 -/ ring
  have h2 := twob F P (b := b + 342 * shift * ip P P - w) (((B.add ((ip_hi P P).cm shift)).sub W).of (fun x => by ring) (by rw [f19]; /-> ⊢ fa 17 * (b + 342 * shift * (ip P) P - w) = fa 17 * b + shift * (342 * fa 17 * (ip P) P) - fa 17 * w -/ ring))
  --> h2 : 2 * ((S4 fun p q r s => X2 p q r s * G2 P p q r s) - ∑ σ, ∑ τ, ∑ e ∈ range 3, (ip (Ez P σ τ e)) (Ez P σ τ e)) ≤ b + 342 * shift * (ip P) P - w
  have W2 : HN (fun x : Fin 19 → Om => (∑ i, ∑ j, wl (x i).2 (x j).2) * P.f x^2) (w + 19 * w0 * ip P P) :=
    (HI.sum univ fun i _ => ((ip_hi P P).cm w0).add (HI.sum (univ.erase i) fun j m => P.pair (w := wl) W (ne_of_mem_erase m).symm)).of (fun x => by
      --> x : Fin 19 → Om
      --> ⊢ (∑ i, ∑ j, wl (x i).2 (x j).2) * P.f x ^ 2 = ∑ i, (w0 * (P.f x * P.f x) + ∑ i_1 ∈ univ.erase i, wl (x i).2 (x i_1).2 * P.f x ^ 2)
      rw [sum_mul]; refine sum_congr rfl fun i _ => ?_
      --> i : Fin 19;  x✝ : i ∈ univ  ⊢ (∑ j, wl (x i).2 (x j).2) * P.f x ^ 2 = w0 * (P.f x * P.f x) + …
      rw [sum_mul, ← add_sum_erase _ _ (mem_univ i)]; congr 1; simp [wl, w0, ke_eq, pow_two]) (by simp [f19]; /-> ⊢ 342 * fa 17 * (w + 19 * w0 * (ip P) P) = 19 * (w0 * (342 * fa 17 * (ip P) P)) + 19 * (18 * (fa 17 * w)) -/ ring)
  have h3 := (((HN.sum (range nj) fun j => ipN (Mg (G (oJ+j)) P) (Xi P j)).cm 2).sub (HN.sum (range nj) fun j => HN.sum (range nj) fun k => (ipN (Xi P j) (Xi P k)).cm (Gm j k))).le W2
    fun x => ons F (fun i => (x i).2) (P.f x) fun j => (Xi P j).f x
  --> h3 : 2 * ∑ i ∈ range nj, (ip (Mg (G (oJ + i)) P)) (Xi P i) - ∑ i ∈ range nj, ∑ i_1 ∈ range nj, Gm i i_1 * (ip (Xi P i)) (Xi P i_1) ≤ w + 19 * w0 * (ip P) P
  rw [Xi_M] at h3
  --> h3 : 2 * (∑ q ∈ range M, g1 P (RK q) (chi q) + (ip (Mg (gs oJ nj) P)) P) - … ≤ w + 19 * w0 * (ip P) P
  have h4 := sos P
  --> h4 : 1 / 2 * QF ip nj Gm (Xi P) ≤ (S4 fun p q r s => X2 p q r s * G2 P p q r s) + ∑ p ∈ range M, ∑ q ∈ range M, X1 p q * G1 P p q + X0 * (ip P) P
  obtain ⟨T, h5 | h5⟩ := gem (n := 17) P nZ eg tz La (fun z => G (ns+z)) pz (fa12 F).1 (fa12 F).2 (fun z y h => if_neg h) (by simpa only [WW_eq] using fa13 F) (Ez P) fun _ _ _ => rfl
  swap; /-> T : Bool → ℕ → V (17 + 1);  h5 : 17 = 0 -/ omega
  --> T : Bool → ℕ → V (17 + 1)
  --> h5 : ∑ σ, ∑ τ, ∑ e ∈ range 3, (ip (Ez P σ τ e)) (Ez P σ τ e) ≤ ∑ σ, (2 * ∑ z ∈ range nZ, (ip (T σ z)) (((an σ) (G (ns + z) - pz z)) P) - QF ip nZ La (T σ))
  have J : HN (fun x => ∑ σ, Sv (gs oJ nj) (sl x σ * sl x σ)) _ := HI.of (g.loc (gs oJ nj).bd (ipN (Mg (gs oJ nj) P) P)) (fun x => sum_congr rfl fun σ _ => (Sv_hi _ _).2.symm) rfl
  --> J : HN (fun x => ∑ σ, (Sv (gs oJ nj)) (sl x σ * sl x σ)) ((ip (Mg (gs oJ nj) P)) P)
  have N : HN (fun x => ∑ σ, Sv (sl x σ) (sl x σ)) (19 * ip P P) := HI.of (g.loc (Bd.const 1) (HI.of ((ipN P P).cm 19) (fun x => by simp [mul_assoc]) rfl)) (fun _ => rfl) rfl
  have Q (u v : O) : HN (fun x => ∑ σ, Sv u (sl x σ) * Sv v (sl x σ)) (g1 P u v) := by simp only [g.an]; /-> ⊢ HN (fun x => ∑ x_1, (((an x_1) u) P).f x * (((an x_1) v) P).f x) (g1 P u v) -/ exact HN.sum _ fun σ => ipN _ _
  have h1 := (HN.sum univ fun σ => ((HN.sum (range nZ) fun z => ipN (T σ z) (an σ (G (ns+z) - pz z) P)).cm 2).sub (HN.sum (range nZ) fun z => HN.sum (range nZ) fun y => (ipN (T σ z) (T σ y)).cm (La z y))).le
    (((((A.add J).add (N.cm kap)).add (HN.sum (range M) fun q => Q (RK q) (chi q))).add (HN.sum (range nO) fun k => Q (oc k) (oc k))).sub (HN.sum (range M) fun p => HN.sum (range M) fun q => (Q (chi p) (chi q)).cm (X1 p q))) fun x => by
      --> x : Fin (17 + 1) → Om  ⊢ (long)
      simp only [← g.an, Fintype.sum_bool, mul_add, sum_add_distrib]
      linear_combination oneb F (sl x true) (fun z => (T true z).f x) + oneb F (sl x false) (fun z => (T false z).f x)
  --> h1 : ∑ i, (2 * ∑ i_1 ∈ range nZ, (ip (T i i_1)) (((an i) (G (ns + i_1) - pz i_1)) P) - ∑ i_1 ∈ range nZ, ∑ i_2 ∈ range nZ, La i_1 i_2 * (ip (T i i_1)) (T i i_2)) ≤ a + (ip (Mg (gs oJ nj) P)) P + kap * (19 * (ip P) P) + ∑ i ∈ range M, g1 P (RK i) (chi i) + ∑ i ∈ range nO, g1 P (oc i) (oc i) - ∑ i ∈ range M, ∑ i_1 ∈ range M, X1 i i_1 * g1 P (chi i) (chi i_1)
  have h6 := sum_le_sum fun k (_ : k ∈ range nO) => hole P (oc k)
  --> h6 : ∑ i ∈ range nO, g1 P (oc i) (oc i) ≤ ∑ i ∈ range nO, 2 * (Sv (oc i)) (oc i) * (ip P) P
  rw [← sum_mul, ← mul_sum] at h6
  --> h6 : ∑ i ∈ range nO, g1 P (oc i) (oc i) ≤ (2 * ∑ i ∈ range nO, (Sv (oc i)) (oc i)) * (ip P) P
  have (k : ℕ) : ∑ a ∈ range na, Oc k a * OS k a = Sv (oc k) (oc k) := by simp only [OS_eq, lc_r, oc]
  simp only [lower, this, En_eq]; simp only [QF, G1] at h4 h5
  --> h4 : 1 / 2 * ∑ i ∈ range nj, ∑ j ∈ range nj, Gm i j * (ip (Xi P i)) (Xi P j) ≤ … + ∑ p ∈ range M, ∑ q ∈ range M, X1 p q * g1 P (chi p) (chi q) + X0 * (ip P) P
  --> h5 : … ≤ ∑ σ, (… - ∑ i ∈ range nZ, ∑ j ∈ range nZ, La i j * (ip (T σ i)) (T σ j))
  --> ⊢ (En - X0 - 19 * kap - 19 / 2 * w0 - 171 * shift - 2 * ∑ x ∈ range nO, (Sv (oc x)) (oc x) - En) * (ip P) P ≤ a + b / 2
  linear_combination h1 + 1/2 * h2 + 1/2 * h3 + h4 + h5 + h6
end Numerics
end
noncomputable section
open MeasureTheory Finset Real Filter Topology Equiv
local notation "mol" => molecule 19 10 nuclei
abbrev Cf := Fin 19 → Space
lemma cutoff {L : ℝ} (H : ∀ ψ, (mol).IsState ψ → L ≤ (mol).energy ψ) {ψ : Cf → ℝ} (c : ContDiff ℝ (⊤:ℕ∞) ψ) (pa : Pauli 10 ψ) {N E : ℝ} (hN : HI (fun x => ψ x^2) N) (p : 0 < N)
    (K : Integrable (kinetic (mol).mass ψ)) (hE : HI (fun x => kinetic (mol).mass ψ x + (mol).potential x * ψ x^2) (N*E)) : (∃ ψ, (mol).IsState ψ) ∧ L ≤ E := by
  have ks (f : Cf → ℝ) (x) : kinetic (mol).mass f x = ∑ i, ∑ k, pdN f i k x^2/2 := by simp [kinetic, molecule, pdN]
  let b : ContDiffBump (0:Space) := ⟨1, 2, one_pos, one_lt_two⟩
  obtain ⟨B, bc, bs, b0, b1, bp⟩ : ∃ B : Cf → ℝ, ContDiff ℝ (⊤:ℕ∞) B ∧ HasCompactSupport B ∧ B 0 = 1 ∧ (∀ x, B x^2 ≤ 1) ∧ ∀ (p : Perm (Fin 19)) x, B (x ∘ p) = B x := by
    refine ⟨fun x => ∏ i, b (x i), contDiff_prod fun i _ => b.contDiff.comp (contDiff_apply _ _ i), .intro (isCompact_univ_pi fun _ => b.hasCompactSupport) fun x h => ?_, ?_, fun x => ?_, fun p x => Equiv.prod_comp p fun i => b (x i)⟩
    --> x : Cf;  h : x ∉ Set.univ.pi fun x => tsupport ↑b  ⊢ ∏ i, ↑b (x i) = 0
    · obtain ⟨i, h⟩ := not_forall.1 (mt Set.mem_univ_pi.2 h); /-> i : Fin 19;  h : x i ∉ tsupport ↑b -/ exact prod_eq_zero (mem_univ i) (image_eq_zero_of_notMem_tsupport h)
    --> ⊢ (fun x => ∏ i, ↑b (x i)) 0 = 1
    · exact prod_eq_one fun _ _ => b.one_of_mem_closedBall (by simp [b])
    --> x : Cf  ⊢ (fun x => ∏ i, ↑b (x i)) x ^ 2 ≤ 1
    · exact pow_le_one₀ (prod_nonneg fun _ _ => b.nonneg) (prod_le_one (fun _ _ => b.nonneg) fun _ _ => b.le_one)
  have pc {f : Cf → ℝ} (c : ContDiff ℝ (⊤:ℕ∞) f) (i k) : Continuous (pdN f i k) := (c.continuous_fderiv (by simp)).clm_apply continuous_const
  have bb (i k) : ∃ C, ∀ x, pdN B i k x^2 ≤ C := (BI.cs (pc bc i k) (bs.fderiv_apply ℝ _)).1.sq.2.imp fun _ h x => (le_abs_self _).trans (h x)
  choose C hC using bb
  --> C : Fin 19 → Fin 3 → ℝ;  hC : ∀ (i : Fin 19) (k : Fin 3) (x : Fin 19 → Space), pdN B i k x ^ 2 ≤ C i k
  have D (a t : ℝ) (i k x) : pdN (fun x => a * (B (t • x) * ψ x)) i k x = a * (B (t • x) * pdN ψ i k x + t * pdN B i k (t • x) * ψ x) := by
    have : HasFDerivAt (fun x => a * (B (t • x) * ψ x)) _ x := (((bc.differentiable (by simp) _).hasFDerivAt.comp x ((hasFDerivAt_id (𝕜 := ℝ) x).const_smul t)).mul (c.differentiable (by simp) x).hasFDerivAt).const_mul a
    --> this : HasFDerivAt (fun x => a * (B (t • x) * ψ x)) (a • ((B ∘ (t • id)) x • fderiv ℝ ψ x + ψ x • fderiv ℝ B ((t • id) x) ∘SL (t • ContinuousLinearMap.id ℝ (Fin 19 → Space)))) x
    rw [pdN, this.fderiv]; simp [pdN]; /-> ⊢ a * (B (t • x) * (fderiv ℝ ψ x) (Pi.single i (ev k))) + a * (ψ x * (t * (fderiv ℝ B (t • x)) (Pi.single i (ev k)))) = a * (B (t • x) * (fderiv ℝ ψ x) (Pi.single i (ev k)) + t * (fderiv ℝ B (t • x)) (Pi.single i (ev k)) * ψ x) -/ ring
  have V : Integrable fun x => (mol).potential x * ψ x^2 := ((hE.sub (hi K)).of (by simp) rfl).1
  have c1 := bc.continuous; have c2 := c.continuous; have c3 := pc bc; have c4 := pc c
  --> c1 : Continuous B;  c2 : Continuous ψ;  c3 : ∀ (i : Fin 19) (k : Fin 3), Continuous (pdN B i k)
  --> c4 : ∀ (i : Fin 19) (k : Fin 3), Continuous (pdN ψ i k)
  have nb (x) (y : ℝ) : ‖B x^2 * y‖ ≤ ‖y‖ := by rw [norm_mul, norm_of_nonneg (sq_nonneg _)]; /-> ⊢ B x ^ 2 * ‖y‖ ≤ ‖y‖ -/ exact mul_le_of_le_one_left (norm_nonneg _) (b1 x)
  let n (t : ℝ) := ∫ x : Cf, B (t • x)^2 * ψ x^2
  let e (t : ℝ) := ∫ x : Cf, (∑ i, ∑ k, (B (t • x) * pdN ψ i k x + t * pdN B i k (t • x) * ψ x)^2/2 + B (t • x)^2 * ((mol).potential x * ψ x^2))
  have cn : ContinuousAt n 0 := continuousAt_of_dominated (.of_forall fun t => Continuous.aestronglyMeasurable (by fun_prop)) (.of_forall fun t => ae_of_all _ fun x => nb _ _) hN.1.norm (ae_of_all _ fun x => Continuous.continuousAt (by fun_prop))
  have ce : ContinuousAt e 0 := by
    refine continuousAt_of_dominated (.of_forall fun t => (Continuous.aestronglyMeasurable (by fun_prop)).fun_add ((Continuous.aestronglyMeasurable (by fun_prop)).fun_mul V.1)) ?_
      ((((hi K).cm 2).add (hN.cm (∑ i, ∑ k, C i k))).add (hi V.norm)).1 (ae_of_all _ fun x => Continuous.continuousAt (by fun_prop))
    --> ⊢ ∀ᶠ (x : ℝ) in 𝓝 0, ∀ᵐ (a : Cf), ‖∑ i, ∑ k, (B (x • a) * pdN ψ i k a + x * pdN B i k (x • a) * ψ a) ^ 2 / 2 + B (x • a) ^ 2 * (mol.potential a * ψ a ^ 2)‖ ≤ 2 * kinetic mol.mass ψ a + (∑ i, ∑ k, C i k) * ψ a ^ 2 + ‖mol.potential a * ψ a ^ 2‖
    filter_upwards [Icc_mem_nhds (a := -1) (by norm_num) one_pos] with t ht
    --> t : ℝ;  ht : t ∈ Set.Icc (-1) 1
    --> ⊢ ∀ᵐ (a : Cf), ‖∑ i, ∑ k, (B (t • a) * pdN ψ i k a + t * pdN B i k (t • a) * ψ a) ^ 2 / 2 + B (t • a) ^ 2 * (mol.potential a * ψ a ^ 2)‖ ≤ …
    refine ae_of_all _ fun x => norm_add_le_of_le ?_ (nb _ _)
    --> x : Cf
    --> ⊢ ‖∑ i, ∑ k, (B (t • x) * pdN ψ i k x + t * pdN B i k (t • x) * ψ x) ^ 2 / 2‖ ≤ 2 * kinetic mol.mass ψ x + (∑ i, ∑ k, C i k) * ψ x ^ 2
    rw [norm_of_nonneg (by positivity), ks]; simp only [mul_sum, sum_mul, ← sum_add_distrib]
    --> ⊢ … ≤ ∑ x_1, ∑ x_2, (2 * (pdN ψ x_1 x_2 x ^ 2 / 2) + C x_1 x_2 * ψ x ^ 2)
    refine sum_le_sum fun i _ => sum_le_sum fun k _ => ?_
    --> i : Fin 19;  x✝¹ : i ∈ univ;  k : Fin 3;  x✝ : k ∈ univ
    --> ⊢ (B (t • x) * pdN ψ i k x + t * pdN B i k (t • x) * ψ x) ^ 2 / 2 ≤ 2 * (pdN ψ i k x ^ 2 / 2) + C i k * ψ x ^ 2
    have t1 : t^2 ≤ 1 := by simpa using sq_le_sq' ht.1 ht.2
    linarith only [sq_nonneg (B (t • x) * pdN ψ i k x - t * pdN B i k (t • x) * ψ x), mul_le_mul_of_nonneg_right (b1 (t • x)) (sq_nonneg (pdN ψ i k x)),
      mul_le_mul_of_nonneg_right (mul_le_mul t1 (hC i k (t • x)) (sq_nonneg _) zero_le_one) (sq_nonneg (ψ x))]
  have n0 : n 0 = N := by simp [n, b0, hN.2]
  have e0 : e 0 = N*E := by rw [← hE.2]; /-> ⊢ e 0 = ∫ (x : Fin 19 → Space), (fun x => kinetic mol.mass ψ x + mol.potential x * ψ x ^ 2) x -/ simp [e, b0, ks]
  have S : ∀ᶠ t in 𝓝[≠] (0:ℝ), ∃ f, (mol).IsState f ∧ (mol).energy f = e t / n t := by
    filter_upwards [self_mem_nhdsWithin, nhdsWithin_le_nhds (cn.eventually (lt_mem_nhds (n0 ▸ p)))] with t ht (hn : 0 < n t)
    --> t : ℝ;  ht : t ∈ {0}ᶜ;  hn : 0 < n t
    obtain ⟨a, ha⟩ : ∃ a : ℝ, a^2 = (n t)⁻¹ := ⟨_, sq_sqrt (by positivity)⟩
    refine ⟨fun x => a * (B (t • x) * ψ x), ⟨contDiff_const.mul ((bc.comp (contDiff_const_smul t)).mul c), (bs.comp_smul ht).mul_right.mul_left, fun i j h k x => ?_, ?_⟩, ?_⟩
    --> i j : Fin 19;  h : i ≠ j;  k : ↑i < 10 ↔ ↑j < 10;  x : Fin 19 → Space
    --> ⊢ (fun x => a * (B (t • x) * ψ x)) (x ∘ ⇑(swap i j)) = -(fun x => a * (B (t • x) * ψ x)) x
    · dsimp only; rw [pa i j h k, show t • (x ∘ swap i j) = (t • x) ∘ swap i j from rfl, bp]; /-> ⊢ a * (B (t • x) * -ψ x) = -(a * (B (t • x) * ψ x)) -/ ring
    --> ⊢ ∫ (x : Fin 19 → Space), (fun x => a * (B (t • x) * ψ x)) x ^ 2 = 1
    · simp only [mul_pow, integral_const_mul, ha]; /-> ⊢ (n t)⁻¹ * ∫ (a : Fin 19 → Space), B (t • a) ^ 2 * ψ a ^ 2 = 1 -/ exact inv_mul_cancel₀ hn.ne'
    --> ⊢ (mol.energy fun x => a * (B (t • x) * ψ x)) = e t / n t
    · rw [div_eq_inv_mul, ← ha, ← integral_const_mul]; refine integral_congr_ae (ae_of_all _ fun x => ?_)
      --> x : Fin 19 → Space
      --> ⊢ (fun x => kinetic mol.mass (fun x => a * (B (t • x) * ψ x)) x + mol.potential x * (fun x => a * (B (t • x) * ψ x)) x ^ 2) x = (fun a_1 => a ^ 2 * (∑ i, ∑ k, (B (t • a_1) * pdN ψ i k a_1 + t * pdN B i k (t • a_1) * ψ a_1) ^ 2 / 2 + B (t • a_1) ^ 2 * (mol.potential a_1 * ψ a_1 ^ 2))) x
      simp only [ks, D, mul_pow, mul_div_assoc, ← mul_sum]; /-> ⊢ a ^ 2 * ∑ i, ∑ i_1, (B (t • x) * pdN ψ i i_1 x + t * pdN B i i_1 (t • x) * ψ x) ^ 2 / 2 + mol.potential x * (a ^ 2 * (B (t • x) ^ 2 * ψ x ^ 2)) = a ^ 2 * (∑ i, ∑ k, (B (t • x) * pdN ψ i k x + t * pdN B i k (t • x) * ψ x) ^ 2 / 2 + B (t • x) ^ 2 * (mol.potential x * ψ x ^ 2)) -/ ring
  refine ⟨S.exists.elim fun _ h => h.imp fun _ h => h.1, ?_⟩
  --> ⊢ L ≤ E
  have := ge_of_tendsto ((cn.tendsto |> (ce.tendsto.div · (n0 ▸ p.ne'))).mono_left nhdsWithin_le_nhds) (S.mono fun t ⟨f, a, b⟩ => (H f a).trans_eq b)
  --> this : L ≤ e 0 / n 0
  rwa [n0, e0, mul_div_cancel_left₀ _ p.ne'] at this
section
variable {n : ℕ} (t : Fin (n+2) → Bool) (u : Fin (n+2) → O)
def Gp : Finset (Perm (Fin (n+2))) := univ.filter fun p => ∀ i, t (p i) = t i
lemma Gp_m {p} : p ∈ Gp t ↔ ∀ i, t (p i) = t i := by simp [Gp]
lemma Gp_s {p} (h : p ∈ Gp t) (i j) : p * swap i j ∈ Gp t ↔ t i = t j := by
  rw [Gp_m] at *; simp only [Perm.mul_apply, h]
  --> h : ∀ (i : Fin (n + 2)), t (p i) = t i
  --> ⊢ (∀ (i_1 : Fin (n + 2)), t ((swap i j) i_1) = t i_1) ↔ t i = t j
  exact ⟨fun k => by simpa using (k i).symm, apply_swap_eq_self⟩
def sla (x : Fin (n+2) → Space) := ∑ p ∈ Gp t, sg p * ∏ i, u (p i) (x i)
lemma sla_cd : ContDiff ℝ (⊤:ℕ∞) (sla t u) := .sum fun p _ => contDiff_const.mul (contDiff_prod fun i _ => (u _).sm.1.comp (contDiff_apply _ _ i))
lemma sla_sw {i j} (e : i ≠ j) (h : t i = t j) (x) : sla t u (x ∘ swap i j) = -sla t u x := by
  rw [sla, sla, ← sum_neg_distrib]
  --> ⊢ ∑ p ∈ Gp t, sg p * ∏ i_1, (u (p i_1)).f ((x ∘ ⇑(swap i j)) i_1) = ∑ x_1 ∈ Gp t, -(sg x_1 * ∏ i, (u (x_1 i)).f (x i))
  refine sum_nbij' (· * swap i j) (· * swap i j) (fun p m => (Gp_s t m i j).2 h) (fun p m => (Gp_s t m i j).2 h) (by simp) (by simp) fun p m => ?_
  --> p : Perm (Fin (n + 2));  m : p ∈ Gp t
  --> ⊢ … = -(sg (p * swap i j) * ∏ i_1, (u ((p * swap i j) i_1)).f (x i_1))
  rw [← Equiv.prod_comp (swap i j)]; /-> ⊢ sg p * ∏ i_1, (u (p ((swap i j) i_1))).f ((x ∘ ⇑(swap i j)) ((swap i j) i_1)) = … -/ simp [sg_swap, e]
lemma sla_1 (i x) : sla t u x = ∑ p ∈ Gp t, sg p * (u (p i) (x i) * ∏ j ∈ univ.erase i, u (p j) (x j)) :=
  sum_congr rfl fun p _ => by rw [← mul_prod_erase _ _ (mem_univ i)]
lemma sla_d (i k x) : pdN (sla t u) i k x = ∑ p ∈ Gp t, sg p * (pd k (u (p i)) (x i) * ∏ j ∈ univ.erase i, u (p j) (x j)) := by
  rw [← pdN_eq ((sla_cd t u).differentiable (by simp))]
  --> ⊢ pd k (fun y => sla t u (Function.update x i y)) (x i) = …
  have (y : Space) (p : Perm (Fin (n+2))) : ∏ j ∈ univ.erase i, u (p j) (Function.update x i y j) = ∏ j ∈ univ.erase i, u (p j) (x j) := prod_congr rfl fun j m => by simp [ne_of_mem_erase m]
  simp only [sla_1 t u i, this, Function.update_self]
  --> ⊢ pd k (fun y => ∑ x_1 ∈ Gp t, sg x_1 * ((u (x_1 i)).f y * ∏ j ∈ univ.erase i, (u (x_1 j)).f (x j))) (x i) = …
  exact congrFun (HD.pd (fun y => HasDerivAt.fun_sum (u := Gp t) fun (p : Perm (Fin (n+2))) _ => (((u (p i)).sm.hd k y).mul_const _).const_mul _) (.fun_sum fun (p : Perm (Fin (n+2))) _ => ((u _).df.mul_const _).const_mul _)) (x i)
lemma perm1 {p q : Perm (Fin n)} (i) (h : ∀ j, j ≠ i → p j = q j) : q = p := Equiv.ext fun j => by
  by_cases e : q.symm (p j) = i
  · by_cases k : j = i
    · rw [k, ← q.symm_apply_eq.1 e, k]
    · exact (h j k).symm
  · have := p.injective ((h _ e).trans (q.apply_symm_apply _)); exact (q.symm_apply_eq.1 this).symm
variable (o : ∀ a b, t a = t b → Sv (u a) (u b) = if a = b then 1 else 0)
include o
lemma sla_o {p q} (a : p ∈ Gp t) (b : q ∈ Gp t) (s : Finset _) : ∏ j ∈ s, ∫ y, u (p j) y * u (q j) y = if ∀ j ∈ s, p j = q j then 1 else 0 := by
  rw [prod_congr rfl fun j _ => (Sv_hi _ _).2.trans (o _ _ (((Gp_m t).1 a j).trans ((Gp_m t).1 b j).symm)), prod_boole]; /-> ⊢ (if ∀ i ∈ s, p i = q i then 1 else 0) = if ∀ j ∈ s, p j = q j then 1 else 0 -/ congr
lemma sla_one (i) {w : Space → ℝ} {v : O → Space → ℝ} {B : O → O → ℝ} (h : ∀ f g, HI (fun y => w y * (v f y * v g y)) (B f g)) :
    HI (fun x : Fin (n+2) → Space => w (x i) * (∑ p ∈ Gp t, sg p * (v (u (p i)) (x i) * ∏ j ∈ univ.erase i, u (p j) (x j)))^2) (∑ p ∈ Gp t, B (u (p i)) (u (p i))) := by
  refine (HI.sum (Gp t) fun p _ => HI.sum (Gp t) fun q _ => (hi1 (fun j => (Sv_hi (u (p j)) (u (q j))).1) i (h (u (p i)) (u (q i)))).cm (sg p * sg q)).of (fun x => ?_) (sum_congr rfl fun p a => ?_)
  --> x : Fin (n + 1 + 1) → Space
  --> ⊢ … = ∑ i_1 ∈ Gp t, ∑ i_2 ∈ Gp t, sg i_1 * sg i_2 * (w (x i) * (v (u (i_1 i)) (x i) * v (u (i_2 i)) (x i)) * ∏ j ∈ univ.erase i, (u (i_1 j)).f (x j) * (u (i_2 j)).f (x j))
  · rw [pow_two, sum_mul_sum]; simp only [mul_sum, prod_mul_distrib]; /-> ⊢ ∑ x_1 ∈ Gp t, ∑ i_1 ∈ Gp t, w (x i) * (sg x_1 * (v (u (x_1 i)) (x i) * ∏ j ∈ univ.erase i, (u (x_1 j)).f (x j)) * (sg i_1 * (v (u (i_1 i)) (x i) * ∏ j ∈ univ.erase i, (u (i_1 j)).f (x j)))) = ∑ x_1 ∈ Gp t, ∑ x_2 ∈ Gp t, sg x_1 * sg x_2 * (w (x i) * (v (u (x_1 i)) (x i) * v (u (x_2 i)) (x i)) * ((∏ x_3 ∈ univ.erase i, (u (x_1 x_3)).f (x x_3)) * ∏ x_3 ∈ univ.erase i, (u (x_2 x_3)).f (x x_3))) -/ exact sum_congr rfl fun _ _ => sum_congr rfl fun _ _ => by ring
  --> p : Perm (Fin (n + 2));  a : p ∈ Gp t
  --> ⊢ B (u (p i)) (u (p i)) = ∑ i_1 ∈ Gp t, sg p * sg i_1 * (B (u (p i)) (u (i_1 i)) * ∏ j ∈ univ.erase i, ∫ (y : Space), (u (p j)).f y * (u (i_1 j)).f y)
  · rw [sum_eq_single_of_mem p a fun q b e => by rw [sla_o t u o a b, if_neg fun h => e (perm1 i (by simpa using h))]; simp, sla_o t u o a a]; /-> ⊢ B (u (p i)) (u (p i)) = sg p * sg p * (B (u (p i)) (u (p i)) * if ∀ j ∈ univ.erase i, p j = p j then 1 else 0) -/ simp
def e2 (a b : Fin (n+2)) := Cv (u a * u a) (u b * u b) - if t a = t b then Cv (u a * u b) (u b * u a) else 0
lemma sla_two {i j} (e : i ≠ j) : HI (fun x : Fin (n+2) → Space => 1/‖x i - x j‖ * sla t u x^2) (∑ p ∈ Gp t, e2 t u (p i) (p j)) := by
  have C (f g : O) : HI (fun z : Space × Space => 1/‖z.1-z.2‖ * (f z.1 * g z.2)) (Cv f g) := hi (f.bi.eri g.bi)
  refine (HI.sum (Gp t) fun p _ => HI.sum (Gp t) fun q _ => (hi2' (fun j => (Sv_hi (u (p j)) (u (q j))).1) e (C (u (p i) * u (q i)) (u (p j) * u (q j)))).cm (sg p * sg q)).of (fun x => ?_) (sum_congr rfl fun p a => ?_)
  --> x : Fin (n + 2) → Space
  --> ⊢ 1 / ‖x i - x j‖ * sla t u x ^ 2 = ∑ i_1 ∈ Gp t, ∑ i_2 ∈ Gp t, sg i_1 * sg i_2 * (1 / ‖(x i, x j).1 - (x i, x j).2‖ * ((u (i_1 i) * u (i_2 i)).f (x i, x j).1 * (u (i_1 j) * u (i_2 j)).f (x i, x j).2) * ∏ l ∈ (univ.erase i).erase j, (u (i_1 l)).f (x l) * (u (i_2 l)).f (x l))
  · rw [pow_two, sla, sum_mul_sum]; simp only [mul_sum, prod_mul_distrib, prod2 _ e, O.mul_]; exact sum_congr rfl fun _ _ => sum_congr rfl fun _ _ => by ring
  --> p : Perm (Fin (n + 2));  a : p ∈ Gp t
  --> ⊢ e2 t u (p i) (p j) = ∑ i_1 ∈ Gp t, sg p * sg i_1 * ((Cv (u (p i) * u (i_1 i))) (u (p j) * u (i_1 j)) * ∏ l ∈ (univ.erase i).erase j, ∫ (y : Space), (u (p l)).f y * (u (i_1 l)).f y)
  rw [sum_congr rfl (g := fun q => (if q = p then Cv (u (p i) * u (p i)) (u (p j) * u (p j)) else 0) - if q = p * swap i j then Cv (u (p i) * u (p j)) (u (p j) * u (p i)) else 0)]
  --> ⊢ e2 t u (p i) (p j) = ∑ q ∈ Gp t, ((if q = p then (Cv (u (p i) * u (p i))) (u (p j) * u (p j)) else 0) - if q = p * swap i j then (Cv (u (p i) * u (p j))) (u (p j) * u (p i)) else 0)
  · simp [e2, a, Gp_s t a, (Gp_m t).1 a]
  --> ⊢ ∀ x ∈ Gp t, sg p * sg x * ((Cv (u (p i) * u (x i))) (u (p j) * u (x j)) * ∏ l ∈ (univ.erase i).erase j, ∫ (y : Space), (u (p l)).f y * (u (x l)).f y) = (if x = p then (Cv (u (p i) * u (p i))) (u (p j) * u (p j)) else 0) - if x = p * swap i j then (Cv (u (p i) * u (p j))) (u (p j) * u (p i)) else 0
  intro q b; rw [sla_o t u o a b]
  --> q : Perm (Fin (n + 2));  b : q ∈ Gp t
  --> ⊢ sg p * sg q * ((Cv (u (p i) * u (q i))) (u (p j) * u (q j)) * if ∀ j_1 ∈ (univ.erase i).erase j, p j_1 = q j_1 then 1 else 0) = (if q = p then … else 0) - if q = p * swap i j then … else 0
  by_cases h : q = p
  --> h : q = p
  · simp [h, e]
  --> h : ¬q = p
  by_cases k : q = p * swap i j
  --> k : q = p * swap i j
  · rw [if_pos fun l m => by simp at m; simp [k, swap_apply_of_ne_of_ne m.2 m.1]]; /-> ⊢ sg p * sg q * (… * 1) = … -/ simp [k, e, sg_swap]
  --> k : ¬q = p * swap i j
  rw [if_neg]; /-> ⊢ sg p * sg q * (… * 0) = … -/ simp [h, k]
  --> ⊢ ¬∀ j_1 ∈ (univ.erase i).erase j, p j_1 = q j_1
  intro H; simp at H
  --> H : ∀ (j_1 : Fin (n + 2)), ¬j_1 = j → ¬j_1 = i → p j_1 = q j_1  ⊢ False
  obtain ⟨l, hl⟩ := q.surjective (p i)
  --> l : Fin (n + 2);  hl : q l = p i
  by_cases l1 : l = i
  --> l1 : l = i
  · exact h (perm1 j (by grind))
  --> l1 : ¬l = i
  by_cases l2 : l = j
  --> l2 : l = j
  · exact k (perm1 i (by simp only [Perm.mul_apply, swap_apply_def]; /-> ⊢ ∀ (j_1 : Fin (n + 2)), j_1 ≠ i → p (if j_1 = i then j else if j_1 = j then i else j_1) = q j_1 -/ grind))
  --> l2 : ¬l = j
  exact l1 (p.injective ((H l l2 l1).trans hl))
end
lemma slater {L : ℝ} (H : ∀ ψ, (mol).IsState ψ → L ≤ (mol).energy ψ) (u : Fin 19 → O) (o : ∀ a b, s0 a = s0 b → Sv (u a) (u b) = if a = b then 1 else 0) :
    (∃ ψ, (mol).IsState ψ) ∧ L ≤ En + ∑ a, hh (u a) (u a) + (∑ a, ∑ b, e2 s0 u a b)/2 := by
  have N := sla_one s0 u o 0 (w := fun _ => 1) (v := O.f) (B := fun f g => Sv f g) fun f g => by simpa using Sv_hi f g
  --> N : HI (fun x => 1 * (∑ p ∈ Gp s0, sg p * ((u (p 0)).f (x 0) * ∏ j ∈ univ.erase 0, (u (p j)).f (x j))) ^ 2) (∑ p ∈ Gp s0, (Sv (u (p 0))) (u (p 0)))
  have V := fun i => sla_one s0 u o i (v := O.f) fun f g => Vl_hi (f*g)
  --> V : ∀ (i : Fin (17 + 2)), HI (fun x => Vn (x i) * (∑ p ∈ Gp s0, sg p * ((u (p i)).f (x i) * ∏ j ∈ univ.erase i, (u (p j)).f (x j))) ^ 2) (∑ p ∈ Gp s0, Vl (u (p i) * u (p i)))
  have K := fun i k => sla_one s0 u o i (w := fun _ => 1) (v := fun f => pd k f) fun f g => (((f.pi k).mul (g.pi k)).cm 1).hi
  --> K : ∀ (i : Fin (17 + 2)) (k : Fin 3), HI (fun x => 1 * (∑ p ∈ Gp s0, sg p * (pd k (u (p i)).f (x i) * ∏ j ∈ univ.erase i, (u (p j)).f (x j))) ^ 2) (∑ p ∈ Gp s0, ∫ (x : Space), 1 * (pd k (u (p i)).f x * pd k (u (p i)).f x))
  simp only [← sla_1, ← sla_d, one_mul, o _ _ rfl, if_true] at N V K
  --> N : HI (fun x => sla s0 u x ^ 2) (∑ x ∈ Gp s0, 1)
  --> V : ∀ (i : Fin (17 + 2)), HI (fun x => Vn (x i) * sla s0 u x ^ 2) (∑ p ∈ Gp s0, Vl (u (p i) * u (p i)))
  --> K : ∀ (i : Fin (17 + 2)) (k : Fin 3), HI (fun x => pdN (sla s0 u) i k x ^ 2) (∑ x ∈ Gp s0, ∫ (x_1 : Space), pd k (u (x i)).f x_1 * pd k (u (x i)).f x_1)
  have D (i) : HI (edn (sla s0 u) i) (∑ p ∈ Gp s0, hh (u (p i)) (u (p i))) := (((HI.sum univ fun k _ => K i k).cm (1/2)).sub (V i)).of (fun _ => rfl) (by
    --> i : Fin (17 + 2)
    --> ⊢ ∑ p ∈ Gp s0, (hh (u (p i))) (u (p i)) = (1 / 2 * ∑ i_1, ∑ x ∈ Gp s0, ∫ (x_1 : Space), pd i_1 (u (x i)).f x_1 * pd i_1 (u (x i)).f x_1) - ∑ p ∈ Gp s0, Vl (u (p i) * u (p i))
    simp only [hh_eq, sum_sub_distrib, ← mul_sum]; rw [sum_comm]; congr 2
    --> ⊢ ∑ i_1 ∈ Gp s0, (Tv (u (i_1 i))) (u (i_1 i)) = ∑ y ∈ Gp s0, ∑ x, ∫ (x_1 : Space), pd x (u (y i)).f x_1 * pd x (u (y i)).f x_1
    exact sum_congr rfl fun p _ => integral_finset_sum _ fun k _ => (((u _).pi k).mul ((u _).pi k)).2)
  refine cutoff H (sla_cd s0 u) (fun i j e h => sla_sw s0 u e (decide_eq_decide.2 h)) N (sum_pos (fun _ _ => one_pos) ⟨1, (Gp_m _).2 fun _ => rfl⟩)
    (integrable_finset_sum _ fun i _ => integrable_finset_sum _ fun k _ => (K i k).1.div_const _)
    ((((HI.sum univ fun i _ => D i).add (HI.sum univ fun i _ => HI.sum (Iio i) fun j m => sla_two s0 u o (mem_Iio.1 m).ne')).add (N.cm En)).of (dens_eq _) ?_)
  --> ⊢ (∑ x ∈ Gp s0, 1) * (En + ∑ a, (hh (u a)) (u a) + (∑ a, ∑ b, e2 s0 u a b) / 2) = ∑ i, ∑ p ∈ Gp s0, (hh (u (p i))) (u (p i)) + ∑ i, ∑ i_1 < i, ∑ p ∈ Gp s0, e2 s0 u (p i) (p i_1) + En * ∑ x ∈ Gp s0, 1
  generalize Gp s0 = S
  --> S : Finset (Perm (Fin (17 + 2)))
  --> ⊢ (∑ x ∈ S, 1) * … = ∑ i, ∑ p ∈ S, (hh (u (p i))) (u (p i)) + ∑ i, ∑ i_1 < i, ∑ p ∈ S, e2 s0 u (p i) (p i_1) + En * ∑ x ∈ S, 1
  simp only [sum_comm (t := S)]; rw [sum_mul, mul_sum, ← sum_add_distrib, ← sum_add_distrib]
  --> ⊢ ∑ i ∈ S, 1 * … = ∑ x ∈ S, (∑ x_1, (hh (u (x x_1))) (u (x x_1)) + ∑ x_1, ∑ x_2 < x_1, e2 s0 u (x x_1) (x x_2) + En * 1)
  refine sum_congr rfl fun p _ => ?_
  --> p : Perm (Fin (17 + 2));  x✝ : p ∈ S
  --> ⊢ … = ∑ x, (hh (u (p x))) (u (p x)) + ∑ x, ∑ x_1 < x, e2 s0 u (p x) (p x_1) + En * 1
  rw [tri_perm (e2 s0 u) (fun a b => by simp only [e2, eq_comm (a := s0 a), Cv_c (u a * _)]) p, Equiv.sum_comp p fun a => hh (u a) (u a), sum_eq_zero (f := fun i => e2 s0 u i i) (by simp [e2])]; /-> ⊢ … = ∑ i, (hh (u i)) (u i) + (∑ i, ∑ j, e2 s0 u i j - 0) / 2 + En * 1 -/ ring
end
noncomputable section
open MeasureTheory Finset Real
namespace Numerics
def GH (m : ℕ) := G (oH+m)
def uh (a : ℕ) := lc nH (Oh a) GH
def gq (a b : ℕ) := ∑ c ∈ range 19, GS a c * ∑ d ∈ range 19, GS b d * Sh c d
lemma Sh_eq (a b) : Sh a b = if a/10 = b/10 then Sv (lc nH (Ch a) GH) (lc nH (Ch b) GH) else 0 := by simp only [Sh, OV_eq, lc_r, lc_l]; /-> ⊢ (if a / 10 = b / 10 then (Sv (lc nH (Ch a) fun i => G (oH + i))) (lc nH (Ch b) fun i => G (oH + i)) else 0) = … -/ rfl
lemma gq_c (a b) : gq a b = gq b a := by
  simp only [gq, mul_sum]; rw [sum_comm]; sx c h; sx d k; rw [Sh_eq, Sh_eq, Sv_c]; simp only [eq_comm (a := d/10)]; /-> c : ℕ;  h : c < 19;  d : ℕ;  k : d < 19  ⊢ GS a d * (GS b c * if c / 10 = d / 10 then (Sv (lc nH (Ch c) GH)) (lc nH (Ch d) GH) else 0) = GS b c * (GS a d * if c / 10 = d / 10 then (Sv (lc nH (Ch c) GH)) (lc nH (Ch d) GH) else 0) -/ ring
lemma gq_o (F : Facts) (a) : a < 19 → ∀ b < a, gq a b = 0 := by
  induction a using Nat.strong_induction_on with | _ a ih =>
  --> ih : ∀ m < a, m < 19 → ∀ b < m, gq m b = 0
  intro h b k
  --> h : a < 19;  b : ℕ;  k : b < a
  have e (c) : GS a c = dl a c - ∑ j ∈ range a, (∑ d ∈ range 19, GS j d * Sh a d) / Nh j * GS j c := by rw [GS]; /-> ⊢ dl a c - ∑ j ∈ range a, ((∑ c ∈ range 19, GS j c * Sh a c) / ∑ c ∈ range 19, GS j c * ∑ d ∈ range 19, GS j d * Sh c d) * GS j c = … -/ rfl
  rw [gq]; simp only [e, sub_mul, sum_sub_distrib, sum_mul]; rw [sum_comm]; simp only [mul_assoc, ← mul_sum]
  --> ⊢ ∑ x ∈ range 19, dl a x * ∑ d ∈ range 19, GS b d * Sh x d - ∑ x ∈ range a, (∑ d ∈ range 19, GS x d * Sh a d) / Nh x * ∑ i ∈ range 19, GS x i * ∑ d ∈ range 19, GS b d * Sh i d = 0
  change _ - ∑ j ∈ range a, _ * gq j b = 0
  --> ⊢ … - ∑ j ∈ range a, (∑ d ∈ range 19, GS j d * Sh a d) / Nh j * gq j b = 0
  rw [sum_eq_single_of_mem b (mem_range.2 k) fun j m n => by
    --> j : ℕ;  m : j ∈ range a;  n : j ≠ b
    have l := mem_range.1 m
    --> l : j < a
    rcases n.lt_or_gt with n | n
    --> n : j < b
    · rw [gq_c, ih b k (by omega) j n, mul_zero]
    --> n : b < j
    · rw [ih j l (by omega) b n, mul_zero], show gq b b = Nh b from rfl, div_mul_cancel₀ _ ((fa21 F).1 b (by omega)).ne']
  --> ⊢ ∑ x ∈ range 19, dl a x * ∑ d ∈ range 19, GS b d * Sh x d - ∑ d ∈ range 19, GS b d * Sh a d = 0
  simp [dl, h]
lemma uh_o (F : Facts) {a b} (h : a < 19) (k : b < 19) (e : a/10 = b/10) : Sv (uh a) (uh b) = if a = b then 1 else 0 := by
  have u (a) : uh a = (√(Nh a))⁻¹ • lc 19 (GS a) fun b => lc nH (Ch b) GH := by
    simp only [uh, lc, Oh, sum_div, sum_smul, smul_sum]; rw [sum_comm]; sx i h; sx j k; /-> i : ℕ;  h : i < 19;  j : ℕ;  k : j < nH  ⊢ (GS a i * Ch i j / √(Nh a)) • GH j = (√(Nh a))⁻¹ • GS a i • Ch i j • GH j -/ module
  have : Sv (lc 19 (GS a) fun b => lc nH (Ch b) GH) (lc 19 (GS b) fun b => lc nH (Ch b) GH) = gq a b := by
    rw [lc_2]; sx c l; rw [mul_sum]; sx d m
    --> c : ℕ;  l : c < 19;  d : ℕ;  m : d < 19
    --> ⊢ GS a c * GS b d * (Sv (lc nH (Ch c) GH)) (lc nH (Ch d) GH) = GS a c * (GS b d * Sh c d)
    rcases (fa21 F).2 a h c l with x | x; swap; /-> x : GS a c = 0 -/ simp [x]
    --> x : a / 10 = c / 10
    rcases (fa21 F).2 b k d m with y | y; swap; /-> y : GS b d = 0 -/ simp [y]
    --> y : b / 10 = d / 10
    rw [Sh_eq, if_pos (by omega)]; /-> ⊢ … = GS a c * (GS b d * (Sv (lc nH (Ch c) GH)) (lc nH (Ch d) GH)) -/ ring
  simp only [u, map_smul, LinearMap.smul_apply, smul_eq_mul, this]
  --> ⊢ (√(Nh b))⁻¹ * ((√(Nh a))⁻¹ * gq a b) = if a = b then 1 else 0
  rcases lt_trichotomy a b with l | rfl | l
  --> l : a < b
  · simp [gq_c a b, gq_o F b k a l, l.ne]
  --> k : a < 19;  e : a / 10 = a / 10
  --> this : (Sv (lc 19 (GS a) fun b => lc nH (Ch b) GH)) (lc 19 (GS a) fun b => lc nH (Ch b) GH) = gq a a
  --> ⊢ (√(Nh a))⁻¹ * ((√(Nh a))⁻¹ * gq a a) = if a = a then 1 else 0
  · have p := (fa21 F).1 a h
    --> p : 0 < Nh a
    rw [if_pos rfl, ← mul_assoc, ← mul_inv, mul_self_sqrt p.le]; /-> ⊢ (Nh a)⁻¹ * gq a a = 1 -/ exact inv_mul_cancel₀ p.ne'
  --> l : b < a
  · simp [gq_o F a h b l, l.ne']
lemma Dh_B (s) (B : BF O) : ∑ m ∈ range nH, ∑ n ∈ range nH, Dh s m n * B (GH m) (GH n) = ∑ a ∈ range 19, if a/10 = s then B (uh a) (uh a) else 0 := by
  simp only [Dh, sum_mul]; rw [sc3]; sx a h; /-> a : ℕ;  h : a < 19  ⊢ ∑ i ∈ range nH, ∑ j ∈ range nH, (if a / 10 = s then Oh a i * Oh a j else 0) * (B (GH i)) (GH j) = … -/ split_ifs <;> simp [uh, lc_2]
lemma Dt_B (B : BF O) : ∑ m ∈ range nH, ∑ n ∈ range nH, Dt m n * B (GH m) (GH n) = ∑ a ∈ range 19, B (uh a) (uh a) := by
  simp only [Dt, add_mul, sum_add_distrib, Dh_B]; rw [← sum_add_distrib]; sx a h; /-> a : ℕ;  h : a < 19  ⊢ ((if a / 10 = 0 then (B (uh a)) (uh a) else 0) + if a / 10 = 1 then (B (uh a)) (uh a) else 0) = (B (uh a)) (uh a) -/ split_ifs <;> first | omega | simp
lemma upper_eq : upper = En + ∑ a ∈ range 19, hh (uh a) (uh a) + (∑ a ∈ range 19, ∑ b ∈ range 19, (Cv (uh a * uh a) (uh b * uh b) - if a/10 = b/10 then Cv (uh a * uh b) (uh b * uh a) else 0))/2 := by
  have g (m) : G (oH+m) = GH m := rfl
  have ds (s a b) : Dh s a b = Dh s b a := by simp only [Dh, mul_comm]
  have s1 (a b c d) : E4 a b c d = E4 a b d c := by simp only [E4, C4_eq, Dt, sum_range_succ, sum_range_zero, ds _ c d, mul_comm (G (oH+c))]; ring
  have s2 (a b c d) : E4 a b c d = E4 c d a b := by simp only [E4, C4_eq, sum_range_succ, sum_range_zero, ds _ c a, ds _ c b, ds _ d a, ds _ d b, Cv_c (G (oH+c) * _)]; /-> ⊢ (Cv (G (oH + a) * G (oH + b))) (G (oH + c) * G (oH + d)) * (Dt a b * Dt c d - (0 + (Dh 0 a c * Dh 0 b d + Dh 0 a d * Dh 0 b c) + (Dh 1 a c * Dh 1 b d + Dh 1 a d * Dh 1 b c)) / 2) = (Cv (G (oH + a) * G (oH + b))) (G (oH + c) * G (oH + d)) * (Dt c d * Dt a b - (0 + (Dh 0 a c * Dh 0 b d + Dh 0 b c * Dh 0 a d) + (Dh 1 a c * Dh 1 b d + Dh 1 b c * Dh 1 a d)) / 2) -/ ring
  have dd (a b s) (f : ℕ → ℝ) : dbl a b (∑ i ∈ s, f i) = ∑ i ∈ s, dbl a b (f i) := by unfold dbl; /-> ⊢ (if a = b then ∑ i ∈ s, f i else ∑ i ∈ s, f i + ∑ i ∈ s, f i) = ∑ i ∈ s, if a = b then f i else f i + f i -/ split_ifs <;> simp [sum_add_distrib]
  rw [upper, En_eq]; simp only [H1_eq, g, Dt_B]; congr 2
  --> ⊢ ∑ a ∈ range nH, ∑ c ∈ range (a + 1), dbl a c (∑ b ∈ range (a + 1), dbl a b (∑ d ∈ range (c + 1), dbl c d (E4 a b c d))) = ∑ a ∈ range 19, …
  rw [dbl_sum _ _ fun a c => by simp only [dd]; rw [sum_comm]; sx b h; sx d k; rw [s2]; unfold dbl; split_ifs <;> ring, sr fun a _ => sum_comm]
  --> ⊢ ∑ i ∈ range nH, ∑ y ∈ range (i + 1), ∑ x ∈ range nH, dbl i y (∑ d ∈ range (x + 1), dbl x d (E4 i y x d)) = …
  simp only [← dd _ _ (range nH), dbl_sum _ _ (s1 _ _)]
  --> ⊢ ∑ x ∈ range nH, ∑ x_1 ∈ range (x + 1), dbl x x_1 (∑ i ∈ range nH, ∑ j ∈ range nH, E4 x x_1 i j) = …
  rw [dbl_sum _ _ fun a b => sr fun c _ => sr fun d _ => by rw [s2, s1, s2]]
  --> ⊢ ∑ i ∈ range nH, ∑ j ∈ range nH, ∑ i_1 ∈ range nH, ∑ i_2 ∈ range nH, E4 i j i_1 i_2 = …
  have e (a b) : ∑ c ∈ range nH, ∑ d ∈ range nH, E4 a b c d = Dt a b * ∑ c ∈ range nH, ∑ d ∈ range nH, Dt c d * Cv (GH a * GH b) (GH c * GH d)
      - ∑ s ∈ range 2, ∑ c ∈ range nH, ∑ d ∈ range nH, Dh s a c * (Dh s b d * Cv (GH a * GH b) (GH c * GH d)) := by
    have y (f : ℕ → ℕ → ℝ) : ∑ c ∈ range nH, ∑ d ∈ range nH, f c d = ∑ c ∈ range nH, ∑ d ∈ range nH, (f c d + f d c)/2 := by
      simp only [← sum_div, sum_add_distrib]; rw [sum_comm (f := fun c d => f d c)]; /-> ⊢ … = (∑ x ∈ range nH, ∑ x_1 ∈ range nH, f x x_1 + ∑ y ∈ range nH, ∑ x ∈ range nH, f y x) / 2 -/ ring
    rw [← sc3, y fun c d => ∑ s ∈ range 2, _]; simp only [mul_sum, ← sum_sub_distrib]; sx c h; sx d k
    --> c : ℕ;  h : c < nH;  d : ℕ;  k : d < nH
    --> ⊢ E4 a b c d = Dt a b * (Dt c d * (Cv (GH a * GH b)) (GH c * GH d)) - (∑ s ∈ range 2, … + ∑ s ∈ range 2, Dh s a d * (Dh s b c * (Cv (GH a * GH b)) (GH d * GH c))) / 2
    simp only [E4, C4_eq, g, sum_range_succ, sum_range_zero, mul_comm (GH d)]; /-> ⊢ (Cv (GH a * GH b)) (GH c * GH d) * (Dt a b * Dt c d - (0 + (Dh 0 a c * Dh 0 b d + Dh 0 a d * Dh 0 b c) + (Dh 1 a c * Dh 1 b d + Dh 1 a d * Dh 1 b c)) / 2) = … - (0 + Dh 0 a c * (Dh 0 b d * (Cv (GH a * GH b)) (GH c * GH d)) + Dh 1 a c * (Dh 1 b d * (Cv (GH a * GH b)) (GH c * GH d)) + (0 + Dh 0 a d * (Dh 0 b c * (Cv (GH a * GH b)) (GH c * GH d)) + Dh 1 a d * (Dh 1 b c * (Cv (GH a * GH b)) (GH c * GH d)))) / 2 -/ ring
  simp only [e, sum_sub_distrib]; congr 1
  --> ⊢ ∑ x ∈ range nH, ∑ x_1 ∈ range nH, Dt x x_1 * ∑ c ∈ range nH, ∑ d ∈ range nH, Dt c d * (Cv (GH x * GH x_1)) (GH c * GH d) = ∑ x ∈ range 19, ∑ x_1 ∈ range 19, (Cv (uh x * uh x)) (uh x_1 * uh x_1)
  · have t (L : O →ₗ[ℝ] ℝ) : ∑ m ∈ range nH, ∑ n ∈ range nH, Dt m n * L (GH m * GH n) = L (∑ a ∈ range 19, uh a * uh a) := (Dt_B ((LinearMap.mul ℝ O).compr₂ L)).trans (map_sum L _ _).symm
    simp only [t]; refine (t (Cv.flip _)).trans ?_
    --> ⊢ ((LinearMap.flip Cv) (∑ a ∈ range 19, uh a * uh a)) (∑ a ∈ range 19, uh a * uh a) = …
    rw [map_sum]; /-> ⊢ ∑ x ∈ range 19, … (uh x * uh x) = … -/ simp only [LinearMap.flip_apply, map_sum, LinearMap.sum_apply]
  --> ⊢ ∑ x ∈ range nH, ∑ x_1 ∈ range nH, ∑ s ∈ range 2, ∑ c ∈ range nH, ∑ d ∈ range nH, Dh s x c * (Dh s x_1 d * (Cv (GH x * GH x_1)) (GH c * GH d)) = ∑ x ∈ range 19, ∑ x_1 ∈ range 19, if x / 10 = x_1 / 10 then (Cv (uh x * uh x_1)) (uh x_1 * uh x) else 0
  · have t (s f g) := Dh_B s (Cv.compl₁₂ (LinearMap.mulLeft ℝ f) (LinearMap.mulLeft ℝ g))
    --> t : ∀ (s : ℕ) (f g : O), ∑ m ∈ range nH, ∑ n ∈ range nH, Dh s m n * ((LinearMap.compl₁₂ Cv (LinearMap.mulLeft ℝ f) (LinearMap.mulLeft ℝ g)) (GH m)) (GH n) = ∑ a ∈ range 19, if a / 10 = s then ((LinearMap.compl₁₂ Cv (LinearMap.mulLeft ℝ f) (LinearMap.mulLeft ℝ g)) (uh a)) (uh a) else 0
    have r (s f) := Dh_B s (Cv.compl₁₂ (LinearMap.mulRight ℝ f) (LinearMap.mulRight ℝ f))
    --> r : ∀ (s : ℕ) (f : O), ∑ m ∈ range nH, ∑ n ∈ range nH, Dh s m n * ((LinearMap.compl₁₂ Cv (LinearMap.mulRight ℝ f) (LinearMap.mulRight ℝ f)) (GH m)) (GH n) = ∑ a ∈ range 19, if a / 10 = s then ((LinearMap.compl₁₂ Cv (LinearMap.mulRight ℝ f) (LinearMap.mulRight ℝ f)) (uh a)) (uh a) else 0
    simp only [LinearMap.compl₁₂_apply, LinearMap.mulLeft_apply, LinearMap.mulRight_apply] at t r
    --> t : ∀ (s : ℕ) (f g : O), ∑ m ∈ range nH, ∑ n ∈ range nH, Dh s m n * (Cv (f * GH m)) (g * GH n) = ∑ a ∈ range 19, if a / 10 = s then (Cv (f * uh a)) (g * uh a) else 0
    --> r : ∀ (s : ℕ) (f : O), ∑ m ∈ range nH, ∑ n ∈ range nH, Dh s m n * (Cv (GH m * f)) (GH n * f) = ∑ a ∈ range 19, if a / 10 = s then (Cv (uh a * f)) (uh a * f) else 0
    rw [sc3, sr fun s _ => sr fun a _ => sum_comm]; simp only [← mul_sum, t]; simp only [mul_sum]
    --> ⊢ (∑ x ∈ range 2, ∑ x_1 ∈ range nH, ∑ x_2 ∈ range nH, ∑ i ∈ range 19, Dh x x_1 x_2 * if i / 10 = x then (Cv (GH x_1 * uh i)) (GH x_2 * uh i) else 0) = …
    rw [sr fun s _ => sc3 _ _ _ _, sum_comm]; sx a h
    --> a : ℕ;  h : a < 19
    --> ⊢ (∑ x ∈ range 2, ∑ i ∈ range nH, ∑ j ∈ range nH, Dh x i j * if a / 10 = x then (Cv (GH i * uh a)) (GH j * uh a) else 0) = ∑ x ∈ range 19, if a / 10 = x / 10 then (Cv (uh a * uh x)) (uh x * uh a) else 0
    rw [sum_eq_single_of_mem (a/10) (mem_range.2 (by omega)) fun s _ e => by simp [e.symm]]
    --> ⊢ (∑ i ∈ range nH, ∑ j ∈ range nH, Dh (a / 10) i j * if a / 10 = a / 10 then (Cv (GH i * uh a)) (GH j * uh a) else 0) = …
    simp only [if_true, r]; sx b k; /-> b : ℕ;  k : b < 19  ⊢ (if b / 10 = a / 10 then (Cv (uh b * uh a)) (uh b * uh a) else 0) = if a / 10 = b / 10 then (Cv (uh a * uh b)) (uh b * uh a) else 0 -/ simp only [eq_comm (a := b/10), mul_comm (uh a)]
lemma upper_ok (F : Facts) {L : ℝ} (H : ∀ ψ, (molecule 19 10 nuclei).IsState ψ → L ≤ (molecule 19 10 nuclei).energy ψ) : (∃ ψ, (molecule 19 10 nuclei).IsState ψ) ∧ L ≤ upper := by
  have s (a b : Fin 19) : s0 a = s0 b ↔ a.val/10 = b.val/10 := by simp only [s0, decide_eq_decide]; /-> ⊢ (↑a < 10 ↔ ↑b < 10) ↔ ↑a / 10 = ↑b / 10 -/ omega
  have := slater H (fun a => uh a) fun a b h => by simpa only [Fin.val_inj] using uh_o F a.2 b.2 ((s a b).1 h)
  --> this : (∃ ψ, (molecule 19 10 nuclei).IsState ψ) ∧ L ≤ En + ∑ a, (hh (uh ↑a)) (uh ↑a) + (∑ a, ∑ b, e2 s0 (fun a => uh ↑a) a b) / 2
  simpa only [upper_eq, sum_range, e2, s] using this
end Numerics
end

theorem main : Facts → Claim (-81.90291) ∧ ¬Claim (-79.448603) := by
  intro F
  --> F : Facts
  have l := Numerics.lower_ok F
  --> l : ∀ (ψ : (Fin 19 → Space) → ℝ), (molecule 19 10 nuclei).IsState ψ → Numerics.lower ≤ (molecule 19 10 nuclei).energy ψ
  obtain ⟨⟨ψ, h⟩, u⟩ := Numerics.upper_ok F (L := quantity) fun ψ h => csInf_le ⟨_, Set.forall_mem_image.2 l⟩ ⟨ψ, h, rfl⟩
  --> u : quantity ≤ Numerics.upper;  ψ : (Fin 19 → Space) → ℝ;  h : (molecule 19 10 nuclei).IsState ψ
  exact ⟨le_trans (fa11 F) (le_csInf ⟨_, ψ, h, rfl⟩ (Set.forall_mem_image.2 l)), not_le.2 (u.trans_lt (fa22 F))⟩
```
